# Energy of the ion SiNH₄⁺ (SMILES [NH2+]=[SiH2]): bounds proved in Lean

## Problem

I want rigorous lower and upper bounds on the ground-state energy of the ion SiNH₄⁺ (SMILES [NH2+]=[SiH2]), in hartree. It has 24 electrons, whose total spin is free. The Hamiltonian is the nonrelativistic Coulomb one, with fixed point nuclei, and the energy includes their repulsion. The Lean file below gives their positions in bohr.

## Result

The exact value is between -349.3263 and -345.4788. The bounds differ by 1.1% of the size of the lower one.

## The claim in Lean 4

```lean
import Mathlib

open MeasureTheory

abbrev Space := EuclideanSpace ℝ (Fin 3)

/-- `N` quantum particles: their masses, their potential energy, and a condition on their wave function. -/
structure Particles (N : ℕ) where
  mass : Fin N → ℝ
  potential : (Fin N → Space) → ℝ
  Allowed : ((Fin N → Space) → ℝ) → Prop

def Particles.IsState {N : ℕ} (S : Particles N) (ψ : (Fin N → Space) → ℝ) : Prop :=
  ContDiff ℝ (⊤ : ℕ∞) ψ ∧ HasCompactSupport ψ ∧ S.Allowed ψ ∧ ∫ x, ψ x ^ 2 = 1

noncomputable def kinetic {N : ℕ} (mass : Fin N → ℝ) (ψ : (Fin N → Space) → ℝ)
    (x : Fin N → Space) : ℝ :=
  ∑ i, ∑ k, fderiv ℝ ψ x (Pi.single i (EuclideanSpace.single k 1)) ^ 2 / (2 * mass i)

noncomputable def Particles.energy {N : ℕ} (S : Particles N) (ψ : (Fin N → Space) → ℝ) : ℝ :=
  ∫ x, (kinetic S.mass ψ x + S.potential x * ψ x ^ 2)

noncomputable def Particles.groundEnergy {N : ℕ} (S : Particles N) : ℝ :=
  sInf (S.energy '' {ψ | S.IsState ψ})

/-- The Pauli principle for electrons, of which the first `up` have spin up and the rest spin down. -/
def Pauli {N : ℕ} (up : ℕ) (ψ : (Fin N → Space) → ℝ) : Prop :=
  ∀ i j : Fin N, i ≠ j → (i.val < up ↔ j.val < up) → ∀ x, ψ (x ∘ Equiv.swap i j) = -ψ x

/-- The Coulomb energy of electrons at `x`, among nuclei given as (charge, position). -/
noncomputable def coulomb {N : ℕ} (nuclei : List (ℝ × Space)) (x : Fin N → Space) : ℝ :=
  ∑ i, ((∑ j ∈ Finset.Iio i, 1 / ‖x i - x j‖) - (nuclei.map fun n => n.1 / ‖x i - n.2‖).sum)

/-- The Coulomb repulsion of the nuclei, with each pair counted once. -/
noncomputable def nuclearRepulsion : List (ℝ × Space) → ℝ
  | [] => 0
  | n :: rest => (rest.map fun m => n.1 * m.1 / ‖n.2 - m.2‖).sum + nuclearRepulsion rest

/-- `N` electrons, `up` of them with spin up, among fixed nuclei. -/
noncomputable def molecule (N up : ℕ) (nuclei : List (ℝ × Space)) : Particles N where
  mass _ := 1
  potential x := coulomb nuclei x + nuclearRepulsion nuclei
  Allowed := Pauli up

/-- The same particles, with a further condition on their wave function. -/
def Particles.restrict {N : ℕ} (S : Particles N) (P : ((Fin N → Space) → ℝ) → Prop) : Particles N :=
  { S with Allowed := fun ψ => S.Allowed ψ ∧ P ψ }

/-- The same particles, with `V` added to their potential energy. -/
def Particles.perturb {N : ℕ} (S : Particles N) (V : (Fin N → Space) → ℝ) : Particles N :=
  { S with potential := fun x => S.potential x + V x }

/-- The energy levels, by the min-max principle. They are counted from 0, with multiplicity. -/
noncomputable def Particles.level {N : ℕ} (S : Particles N) (k : ℕ) : ℝ :=
  sInf {E | ∃ ψ : Fin (k + 1) → (Fin N → Space) → ℝ, ∀ c : Fin (k + 1) → ℝ, ∑ a, c a ^ 2 = 1 →
    S.IsState (∑ a, c a • ψ a) ∧ S.energy (∑ a, c a • ψ a) ≤ E}

noncomputable def mean {N : ℕ} (f ψ : (Fin N → Space) → ℝ) : ℝ :=
  ∫ x, f x * ψ x ^ 2

/-- The value of `A` in the ground state, or its least value if there are several: the lower limit of
`A ψ` as the energy of `ψ` tends to the lowest. -/
noncomputable def Particles.groundValue {N : ℕ} (S : Particles N) (A : ((Fin N → Space) → ℝ) → ℝ) : ℝ :=
  sSup {a | ∃ ε > 0, ∀ ψ, S.IsState ψ → S.energy ψ ≤ S.groundEnergy + ε → a ≤ A ψ}

noncomputable def nuclei : List (ℝ × Space) :=
  [(7, !₂[0, 0, -2.03]), (14, !₂[0, 0, 1.124]), (1, !₂[-1.579, 0, -3.126]),
   (1, !₂[1.579, 0, -3.126]), (1, !₂[-2.441, 0, 2.361]), (1, !₂[2.441, 0, 2.361])]

noncomputable def quantity : ℝ :=
  (molecule 24 12 nuclei).groundEnergy

def Claim (bound : ℝ) : Prop :=
  bound ≤ quantity
```

## Numerical facts

These assertions were checked in ball arithmetic. The proof assumes them, as the proposition `Facts` about exact real numbers, with their definitions in the namespace `Numerics`. A body of `...` stands for an array in the certificate.

```python
# Left out here: 67 repetitive lines, which define qm_gauss_derivative, qm_gauss_coefficient, qm_boys_down, qm_hermite_coulomb, qm_expansion, qm_product, qm_overlap, qm_slopes, qm_triple, qm_oscillator.

# The symmetry group C2v, whose elements and characters are both numbered 0..3.
def x4(a: Nat, b: Nat) -> Nat:
    return (a + b) % 2 + 2 * ((a // 2 + b // 2) % 2)
@table(4, 4)
def chi(h: Nat, g: Nat) -> Real:
    return (-1 if h % 2 == 1 and g % 2 == 1 else 1) * (-1 if h // 2 % 2 == 1 and g // 2 % 2 == 1 else 1)

# Integrals of the Gaussians exp(-a |r - (x, y, z)|^2) and exp(-b |r - (u, v, w)|^2).
def dsq(x: Real, y: Real, z: Real, u: Real, v: Real, w: Real) -> Real:
    return (x - u) ** 2 + (y - v) ** 2 + (z - w) ** 2
def pK(a: Real, x: Real, y: Real, z: Real, b: Real, u: Real, v: Real, w: Real) -> Real:
    return exp(-(a * b / (a + b)) * dsq(x, y, z, u, v, w))
def pM(a: Real, x: Real, b: Real, u: Real) -> Real:
    return (a * x + b * u) / (a + b)
cpi = pi
def ovl(a: Real, x: Real, y: Real, z: Real, b: Real, u: Real, v: Real, w: Real) -> Real:
    return sqrt(cpi / (a + b)) ** 3 * pK(a, x, y, z, b, u, v, w)
def lov(a: Real, x: Real, y: Real, z: Real, b: Real, u: Real, v: Real, w: Real) -> Real:
    m = a * b / (a + b)
    return ovl(a, x, y, z, b, u, v, w) * (4 * m ** 2 * dsq(x, y, z, u, v, w) - 6 * m)
def llv(a: Real, x: Real, y: Real, z: Real, b: Real, u: Real, v: Real, w: Real) -> Real:
    m = a * b / (a + b)
    d = dsq(x, y, z, u, v, w)
    return ovl(a, x, y, z, b, u, v, w) * (16 * m ** 4 * d ** 2 - 80 * m ** 3 * d + 60 * m ** 2)
crt = sqrt(pi) / 2
def boys0(x: Real) -> Real:
    r = sqrt(x)
    return boys(0, x) if x < 0.000000001 else crt * erf(r) / r
def coul(a: Real, x: Real, y: Real, z: Real, b: Real, u: Real, v: Real, w: Real) -> Real:
    return 2 * cpi ** 2 * sqrt(cpi / (a + b)) / (a * b) * boys0(a * b / (a + b) * dsq(x, y, z, u, v, w))

def NZ(a: Nat) -> Real:
    return real(7) if a == 0 else real(14) if a == 1 else real(1)
@table(6, 3)
def NX(a: Nat, k: Nat) -> Real:
    return (real(0) if a < 2 else -1.579 if a == 2 else 1.579 if a == 3 else -2.441 if a == 4 else 2.441) if k == 0 else real(0) if k == 1 else (-2.03 if a == 0 else 1.124 if a == 1 else -3.126 if a < 4 else 2.361)
Enn = sum(NZ(a) * NZ(b) / sqrt(sum((NX(a, k) - NX(b, k)) ** 2 for k in range(3))) for a in range(6) for b in range(a))

# Reference charges for Onsager's inequality, and Gaussian sums below the screened nuclei.
def nq() -> Nat: ...
def qA(i: Nat) -> Nat: ...
def qq(i: Nat) -> Real: ...
def qv(i: Nat) -> Real: ...
def nV() -> Nat: ...
def vA(i: Nat) -> Nat: ...
def vm(i: Nat) -> Nat: ...
def vc(i: Nat) -> Real: ...
def va(i: Nat) -> Real: ...
def eA(a: Nat) -> Real: ...
def hy(a: Nat) -> Real: ...
def soft(m: Real, s: Real) -> Real:
    return 2 * m / sqrt(pi) * boys0(m ** 2 * s)
def rok(a: Nat, d: Nat, l: Real, u: Real) -> Nat:
    return 1 if sum(vc(i) * exp(-va(i) * u ** 2) if vA(i) == a else 0 for i in range(nV())) + NZ(a) / l <= eA(a) + hy(a) / u ** 2 + sum(qq(i) * soft(1 / sqrt(2 + qv(i)), u ** 2) if qA(i) == a else 0 for i in range(nq())) else 0 if d == 0 else rok(a, d - 1, l, (l + u) / 2) * rok(a, d - 1, (l + u) / 2, u)
def rr(i: Nat) -> Real:
    return 0.00000001 * 1.02 ** i
nR = 1800
assert all(qA(i) < 6 and 0 <= qq(i) and 0 < qv(i) for i in range(nq()))
assert all(vA(i) < 6 and 0 <= va(i) and (va(i) == 0 or vc(i) <= 0) for i in range(nV()))
assert all(vm(i) < nV() and vm(vm(i)) == i and vc(vm(i)) == vc(i) and va(vm(i)) == va(i) and vA(vm(i)) == (vA(i) if vA(i) < 2 else vA(i) + 1 - 2 * (vA(i) % 2)) for i in range(nV()))
assert all(NZ(a) * rr(0) <= hy(a) and sum(max(vc(i), 0) if vA(i) == a else 0 for i in range(nV())) + NZ(a) / rr(nR) <= eA(a) for a in range(6))
assert all(rok(a, 17, rr(i), rr(i + 1)) == 1 for i in range(nR) for a in range(6))
Eons = Enn - 24 * (1 / sqrt(2 * pi * 2) + sum(eA(a) for a in range(6))) - 276 * 0.000005 - sum(qq(i) * soft(1 / sqrt(qv(i) + qv(j)), dsq(NX(qA(i), 0), NX(qA(i), 1), NX(qA(i), 2), NX(qA(j), 0), NX(qA(j), 1), NX(qA(j), 2))) * qq(j) for i in range(nq()) for j in range(nq())) / 2

# A Gaussian sum above the reciprocal of the short-range repulsion.
def nK() -> Nat: ...
def ka(t: Nat) -> Real: ...
def kc(t: Nat) -> Real: ...
def kok(d: Nat, l: Real, u: Real) -> Nat:
    return 1 if 1 <= (1 / u - soft(1 / 2, u ** 2) + 0.000005) * sum(min(kc(t) * exp(-ka(t) * l ** 2), kc(t) * exp(-ka(t) * u ** 2)) for t in range(nK())) else 0 if d == 0 else kok(d - 1, l, (l + u) / 2) * kok(d - 1, (l + u) / 2, u)
assert all(kok(18, i / 100, (i + 1) / 100) == 1 for i in range(900))
assert ka(0) <= 0 and all(ka(0) <= ka(t) for t in range(nK()))
assert 200000 <= exp(-ka(0) * 81) * sum((kc(t) if t == 0 else min(kc(t), 0)) * exp((ka(0) - ka(t)) * 81) for t in range(nK()))
def gterm(p: Real, s: Real, d: Real, a: Real) -> Real:
    e = p + a * s
    return exp(a * d / e) / (e * sqrt(e))
def gsum(p: Real, s: Real, d: Real) -> Real:
    return cpi ** 3 * sum(kc(t) * gterm(p, s, d, ka(t)) for t in range(nK()))

# The dictionary: orbits of Gaussians, with the overlap and Coulomb matrices of their symmetrised sums.
def nD() -> Nat: ...
def da(k: Nat) -> Real: ...
def dx(k: Nat) -> Real: ...
def dy(k: Nat) -> Real: ...
def dz(k: Nat) -> Real: ...
def dr(k: Nat) -> Real: ...
assert all(0 < da(k) and 0 < dr(k) for k in range(nD()))
@table(nD(), nD(), 4)
def DS0(k: Nat, l: Nat, g: Nat) -> Real:
    return ovl(da(k), dx(k), dy(k), dz(k), da(l), chi(1, g) * dx(l), chi(2, g) * dy(l), dz(l))
@table(4, nD(), nD())
def DS(h: Nat, k: Nat, l: Nat) -> Real:
    return 4 * sum(chi(h, g) * DS0(k, l, g) for g in range(4))
@table(nD(), nD(), 4)
def DC0(k: Nat, l: Nat, g: Nat) -> Real:
    return coul(da(k), dx(k), dy(k), dz(k), da(l), chi(1, g) * dx(l), chi(2, g) * dy(l), dz(l))
@table(4, nD(), nD())
def DC(h: Nat, k: Nat, l: Nat) -> Real:
    return 4 * sum(chi(h, g) * DC0(k, l, g) for g in range(4)) / (2 * cpi) + (dr(k) if k == l else 0)

# The active orbitals, made exactly orthonormal. The first 12 are the occupied ones.
def nM() -> Nat: ...
def na() -> Nat: ...
def irr(p: Nat) -> Nat: ...
def mb(p: Nat, k: Nat) -> Real: ...
def mX(p: Nat, q: Nat) -> Real: ...
def mw(h: Nat, k: Nat) -> Nat: ...
def ir(p: Nat) -> Nat:
    return irr(p) % 4
def ir2(p: Nat, q: Nat) -> Nat:
    return x4(ir(p), ir(q))
@table(nM(), nD())
def MB(q: Nat, k: Nat) -> Real:
    return sum(mb(q, l) * DS(ir(q), k, l) for l in range(nD()))
@table(nM(), nM())
def MS(p: Nat, q: Nat) -> Real:
    return sum(mb(p, k) * MB(q, k) for k in range(nD())) if ir(p) == ir(q) else 0
@table(nM(), nM())
def MW(i: Nat, j: Nat) -> Real:
    return sum(mX(j, p) * sum(MS(p, q) * mX(i, q) for q in range(nM())) for p in range(nM())) - sum(MW(k, j) * MW(k, i) / MW(k, k) for k in range(i))
@table(nM(), nM())
def MU(i: Nat, p: Nat) -> Real:
    return (mX(i, p) - sum(MW(k, i) / sqrt(MW(k, k)) * MU(k, p) for k in range(i))) / sqrt(MW(i, i))
@table(nM(), nD())
def mc(p: Nat, k: Nat) -> Real:
    return sum(MU(p, q) * mb(q, k) for q in range(nM()))
@table(nD(), nM())
def Sm(k: Nat, p: Nat) -> Real:
    return sum(mc(p, l) * DS(ir(p), k, l) for l in range(nD()))
assert 12 <= nM() and na() <= nD()
assert all(0 < MW(i, i) for i in range(nM()))
assert all(ir(p) == ir(q) or MU(p, q) == 0 for p in range(nM()) for q in range(nM()))
assert all((h % 2 == 1 and dx(k) == 0) or (2 <= h and dy(k) == 0) or (mw(h, k) < nM() and ir(mw(h, k)) == h and all(mb(mw(h, k), l) == (real(1) if l == k else 0) for l in range(nD()))) for h in range(4) for k in range(na()))

# Symmetrised products of two Gaussians, for a lower bound on the short-range repulsion.
def nP() -> Nat: ...
def nA() -> Nat: ...
def nF() -> Nat: ...
def pk(x: Nat) -> Nat: ...
def ps(x: Nat) -> Nat: ...
def lam(k: Nat, i: Nat, j: Nat) -> Real: ...
def BN(h: Nat, s: Nat, t: Nat, k: Nat) -> Real: ...
def bar(x: Nat) -> Nat:
    return x + 1 - 2 * (x % 2)
def tri(k: Nat) -> Nat:
    return k * (k + 1) // 2
def findrow(t: Nat, d: Nat, k: Nat) -> Nat:
    return k if d == 0 else findrow(t, d - 1, k + 2 ** (d - 1) if tri(k + 2 ** (d - 1)) <= t else k)
nT = 2 * tri(nP())
@table(nT)
def ixx(t: Nat) -> Nat:
    return 2 * findrow(t // 2, 13, 0)
def ixy(t: Nat) -> Nat:
    return t - 2 * tri(ixx(t) // 2)
def idx(x: Nat, y: Nat) -> Nat:
    return 2 * (tri(max(x, y) // 2) + min(x, y) // 2) + (x + y) % 2
assert nA() <= nP() and nF() <= nD() and all(pk(x) < nF() and 0 < da(pk(x)) + ka(0) for x in range(2 * nP()))
assert all((ixx(idx(x, y)) == x and ixy(idx(x, y)) == y) or (ixx(idx(x, y)) == y and ixy(idx(x, y)) == x) or (ixx(idx(x, y)) == bar(x) and ixy(idx(x, y)) == bar(y)) or (ixx(idx(x, y)) == bar(y) and ixy(idx(x, y)) == bar(x)) for x in range(2 * nP()) for y in range(2 * nP()))
@table(nF(), nF(), 4, 5)
def PP(k: Nat, l: Nat, g: Nat, c: Nat) -> Real:
    return pK(da(k), dx(k), dy(k), dz(k), da(l), chi(1, g) * dx(l), chi(2, g) * dy(l), dz(l)) if c == 0 else pM(da(k), dx(k), da(l), chi(1, g) * dx(l)) if c == 1 else pM(da(k), dy(k), da(l), chi(2, g) * dy(l)) if c == 2 else pM(da(k), dz(k), da(l), dz(l)) if c == 3 else da(k) + da(l)
def pq(x: Nat, y: Nat, g: Nat, c: Nat) -> Real:
    return PP(pk(x), pk(y), x4(x4(g, ps(y)), ps(x)), c)
def rint(x: Nat, y: Nat, g: Nat) -> Real:
    p = pq(x, y, g, 4) * pq(bar(x), bar(y), g, 4)
    return pq(x, y, g, 0) * pq(bar(x), bar(y), g, 0) * gsum(p, pq(x, y, g, 4) + pq(bar(x), bar(y), g, 4), -p * dsq(chi(1, ps(x)) * pq(x, y, g, 1), chi(2, ps(x)) * pq(x, y, g, 2), pq(x, y, g, 3), chi(1, ps(bar(x))) * pq(bar(x), bar(y), g, 1), chi(2, ps(bar(x))) * pq(bar(x), bar(y), g, 2), pq(bar(x), bar(y), g, 3)))
@table(nT, 4)
def RI(t: Nat, g: Nat) -> Real:
    return rint(ixx(t), ixy(t), g)
def PhiR(h: Nat, x: Nat, y: Nat) -> Real:
    return 64 * sum(chi(h, g) * RI(idx(x, y), g) for g in range(4))
@table(4, nA(), 2 * nP())
def PhiA(h: Nat, k: Nat, y: Nat) -> Real:
    return PhiR(h, 2 * k, y)
@table(4, 2, nA(), nA())
def RA(h: Nat, s: Nat, k: Nat, l: Nat) -> Real:
    return PhiA(h, k, 2 * l) + chi(1, s) * PhiA(h, k, 2 * l + 1)
@table(4, 2, nA(), nA())
def NR(h: Nat, s: Nat, t: Nat, i: Nat) -> Real:
    return sum(BN(h, s, t, j) * RA(h, s, i, j) for j in range(t + 1))
assert all(psd(nA(), lambda r, t: (real(1) if r == t else 0) - sum(BN(h, s, r, i) * NR(h, s, t, i) for i in range(r + 1))) for h in range(4) for s in range(2))
@table(12, 12, 2 * nP())
def tt(i: Nat, j: Nat, x: Nat) -> Real:
    return lam(x // 2, i, j) if x % 2 == 0 else lam(x // 2, j, i)

# The coupling of occupied pairs to orbitals outside the active space.
def inz(k: Nat, p: Nat) -> Real: ...
def pz(k: Nat, p: Nat) -> Real: ...
def GL(h: Nat, k: Nat, t: Nat) -> Real: ...
def om(i: Nat, j: Nat) -> Real: ...
def eta() -> Real: ...
def nu() -> Real: ...
def nL() -> Nat: ...
def cn(k: Nat) -> Nat: ...
def cm(k: Nat, a: Nat) -> Nat: ...
def hn(h: Nat) -> Nat: ...
def hm(h: Nat, a: Nat) -> Nat: ...
@table(4, nF(), nF())
def GG0(h: Nat, k: Nat, l: Nat) -> Real:
    return sum(GL(h, k, t) * GL(h, l, t) for t in range(l + 1)) if l <= k else 0
@table(4, nF(), nF())
def GG(h: Nat, k: Nat, l: Nat) -> Real:
    return GG0(h, max(k, l), min(k, l))
assert 0 < eta() and all(0 < om(i, j) for i in range(12) for j in range(12)) and all(2 * sum(om(i, j) for j in range(12)) <= 1 for i in range(12))
assert all(psd(nF(), lambda k, l: GG(h, k, l) - (0.1 ** 25 if k == l else 0)) for h in range(4))
assert all(all(cm(k, a) < 2 * nP() for a in range(cn(k))) and all(sum(1 if cm(k, a) == x else 0 for a in range(cn(k))) == (1 if pk(x) == k else 0) for x in range(2 * nP())) for k in range(nF()))
assert all(all(hm(k, a) < 12 * 12 for a in range(hn(k))) and all(sum(1 if hm(k, a) == x else 0 for a in range(hn(k))) == (1 if ir2(x // 12, x % 12) == k else 0) for x in range(12 * 12)) for k in range(4))
@table(nF(), nM())
def qz(k: Nat, p: Nat) -> Real:
    return inz(k, p) / 2 - (pz(k, p) if p < 12 else 0)
@table(4, 4, 2 * nP())
def sg(h: Nat, H: Nat, x: Nat) -> Real:
    return chi(h, ps(x)) * chi(x4(h, H), ps(bar(x)))
@table(4, nF(), nF())
def SQ(h: Nat, k: Nat, l: Nat) -> Real:
    return DS(h, k, l) / 4 + sum(qz(k, p) * (Sm(l, p) / 2 + qz(l, p)) + qz(l, p) * Sm(k, p) / 2 if h == ir(p) else 0 for p in range(nM()))
@table(nM(), nM(), nP())
def II0(p: Nat, q: Nat, k: Nat) -> Real:
    return sg(ir(p), ir2(p, q), 2 * k) * inz(pk(2 * k), p) * inz(pk(bar(2 * k)), q)
@table(nM(), nM(), 12, 12)
def II(p: Nat, q: Nat, i: Nat, j: Nat) -> Real:
    return 2 * sum(II0(p, q, k) * tt(i, j, 2 * k) for k in range(nP())) if ir2(i, j) == ir2(p, q) else 0
def phi(H: Nat, x: Nat, y: Nat) -> Real:
    return sum(sg(h, H, x) * sg(h, H, y) * GG(h, pk(x), pk(y)) * SQ(x4(h, H), pk(bar(x)), pk(bar(y))) for h in range(4))
eth = (1 + eta()) / 2
def phiT(H: Nat, x: Nat, y: Nat) -> Real:
    return 0.5 * PhiR(H, x, y) + eth * (phi(H, x, y) + phi(H, bar(x), bar(y)))
@table(4, nT)
def PhiT(H: Nat, t: Nat) -> Real:
    return phiT(H, ixx(t), ixy(t))
def xt0(H: Nat, k: Nat, i: Nat, j: Nat) -> Real:
    return 2 * sum(PhiT(H, idx(2 * k, y)) * tt(i, j, y) for y in range(2 * k)) + sum(PhiT(H, idx(2 * k, 2 * k + s)) * tt(i, j, 2 * k + s) for s in range(2))
@table(nP(), 12, 12)
def XT(k: Nat, i: Nat, j: Nat) -> Real:
    return xt0(ir2(i, j), k, i, j)
@table(12, 12, 12, 12)
def Gram(i: Nat, j: Nat, k: Nat, l: Nat) -> Real:
    return 2 * sum(tt(i, j, 2 * a) * XT(a, k, l) for a in range(nP())) if ir2(i, j) == ir2(k, l) else 0
def omw(i: Nat, j: Nat) -> Real:
    return 1 / om(i, j) + 1 / om(j, i)
@table(4, 2 * nP(), 144)
def ta1(H: Nat, x: Nat, a: Nat) -> Real:
    return tt(hm(H, a) // 12, hm(H, a) % 12, x)
@table(4, 2 * nP(), 144)
def ta2(H: Nat, x: Nat, a: Nat) -> Real:
    return omw(hm(H, a) // 12, hm(H, a) % 12) * (2 * tt(hm(H, a) // 12, hm(H, a) % 12, x) - tt(hm(H, a) % 12, hm(H, a) // 12, x))
def lam0(H: Nat, x: Nat, y: Nat) -> Real:
    return sum(ta1(H, x, a) * ta2(H, y, a) for a in range(hn(H)))
@table(4, nT)
def Lam(H: Nat, t: Nat) -> Real:
    return lam0(H, ixx(t), ixy(t))
def pen1(h: Nat, x: Nat, y: Nat) -> Real:
    return sum(sg(x4(h, H), H, x) * sg(x4(h, H), H, y) * GG(x4(h, H), pk(x), pk(y)) * Lam(H, idx(x, y)) for H in range(4))
@table(4, nF(), nF())
def Pen0(h: Nat, k: Nat, l: Nat) -> Real:
    return sum(pen1(h, bar(cm(k, a)), bar(cm(l, b))) for a in range(cn(k)) for b in range(cn(l))) if l <= k else 0
@table(4, nF(), nF())
def Pen(h: Nat, k: Nat, l: Nat) -> Real:
    return Pen0(h, max(k, l), min(k, l))
def ir3(i: Nat, j: Nat, n: Nat) -> Nat:
    return x4(ir(n), ir2(i, j))
@table(12, 12, nL(), nF())
def Ut(i: Nat, j: Nat, n: Nat, k: Nat) -> Real:
    return sum(sg(ir3(i, j, n), ir2(i, j), cm(k, a)) * tt(i, j, cm(k, a)) * pz(pk(bar(cm(k, a))), n) for a in range(cn(k)))
@table(12, nF())
def sing(i: Nat, k: Nat) -> Real:
    return sum(2 * Ut(i, j, j, k) - Ut(j, i, j, k) for j in range(12))
def gu0(h: Nat, i: Nat, j: Nat, n: Nat, k: Nat) -> Real:
    return sum(GG(h, k, l) * Ut(i, j, n, l) for l in range(nF()))
@table(12, 12, nL(), nF())
def GU(i: Nat, j: Nat, n: Nat, k: Nat) -> Real:
    return gu0(ir3(i, j, n), i, j, n, k)
def UU(i: Nat, j: Nat, n: Nat, k: Nat, l: Nat, p: Nat) -> Real:
    return sum(Ut(i, j, n, a) * GU(k, l, p, a) for a in range(nF())) if ir3(i, j, n) == ir3(k, l, p) else 0
@table(12, 12)
def H1(n: Nat, p: Nat) -> Real:
    return sum(2 * UU(i, j, n, i, j, p) - UU(i, j, n, j, i, p) for i in range(12) for j in range(12))
@table(12, 12, 12, 12)
def H2(a: Nat, b: Nat, c: Nat, d: Nat) -> Real:
    return sum(2 * UU(x, c, a, x, b, d) - UU(c, x, a, x, b, d) - UU(d, x, a, b, x, c) - UU(x, c, a, b, x, d) + UU(c, d, x, a, b, x) for x in range(12))
assert 0 < nu() and nL() <= nM()
@table(nF(), nM())
def qy(k: Nat, p: Nat) -> Real:
    return qz(k, p) - (pz(k, p) if p < nL() and 12 <= p else 0)
def UW(i: Nat, j: Nat, n: Nat, k: Nat, l: Nat, p: Nat) -> Real:
    return UU(i, j, n, k, l, p) if 12 <= n and 12 <= p else 0
@table(12, nL(), 12, nL())
def X0(j: Nat, p: Nat, l: Nat, q: Nat) -> Real:
    return sum(2 * UW(i, j, p, i, l, q) - UW(i, j, p, l, i, q) - UW(j, i, p, i, l, q) for i in range(12))
@table(12, nL(), 12, nL())
def X1(j: Nat, p: Nat, l: Nat, q: Nat) -> Real:
    return sum(UW(j, i, p, l, i, q) for i in range(12))

# A sum-of-squares certificate in the active space.
def gr(c: Nat, h: Nat) -> Nat: ...
def gB(c: Nat, p: Nat, q: Nat, t: Nat) -> Nat: ...
def gS(c: Nat, p: Nat, q: Nat) -> Real: ...
def oS0(c: Nat, p: Nat, q: Nat) -> Real: ...
def oS(c: Nat, p: Nat, q: Nat) -> Real:
    return oS0(c, max(p, q), min(p, q))
def pn(h: Nat) -> Nat: ...
def pu(h: Nat, a: Nat) -> Nat: ...
def pv(h: Nat, a: Nat) -> Nat: ...
@table(3, nM(), nM())
def gT(c: Nat, p: Nat, q: Nat) -> Nat:
    return sum(gB(c, p, q, t) for t in range(gr(c, ir2(p, q))))
@table(3, nM(), nM(), nM(), nM())
def gN(c: Nat, p: Nat, q: Nat, r: Nat, s: Nat) -> Nat:
    return sum(gB(c, p, q, t) * gB(c, r, s, t) + 4398046511104 for t in range(gr(c, ir2(p, q)))) if ir2(p, q) == ir2(r, s) else 0
def SS(c: Nat, p: Nat, q: Nat, r: Nat, s: Nat) -> Real:
    return gS(c, p, q) * gS(c, r, s) * (real(gN(c, p, q, r, s)) - 2097152 * (gT(c, p, q) + gT(c, r, s))) if ir2(p, q) == ir2(r, s) else 0
def XG(c: Nat, p: Nat, q: Nat, r: Nat, s: Nat) -> Real:
    return (1 + eta()) * (1 + nu()) * ((X0(p, q, r, s) if c == 0 else 0) + X1(p, q, r, s) / 2) if p < 12 and q < nL() and r < 12 and s < nL() else 0
def SX(c: Nat, p: Nat, q: Nat, r: Nat, s: Nat) -> Real:
    return SS(c, p, q, r, s) + XG(c, p, q, r, s)
def HT(p: Nat, q: Nat, r: Nat, s: Nat) -> Real:
    return SS(2, p, q, r, s) + (oS(1, p, r) if q == s else 0) + ((1 + 1 / eta()) * H2(p, q, r, s) if p < 12 and q < 12 and r < 12 and s < 12 else 0)
def W2(p: Nat, q: Nat, r: Nat, s: Nat) -> Real:
    return (II(p, q, r, s) if r < 12 and s < 12 else 0) - (Gram(p, q, r, s) if p < 12 and q < 12 and r < 12 and s < 12 else 0) - HT(p, q, r, s) - SX(0, r, p, q, s) + SX(1, r, p, q, s) + 2 * SX(1, s, p, q, r) + (oS(0, p, r) if q == s else 0)
def h1a(p: Nat, q: Nat) -> Real:
    return ((1 + 1 / eta()) * H1(p, q) if p < 12 and q < 12 else 0) + (25 - 2 * real(nM())) * oS(1, p, q) + oS(2, p, q)
@table(nM(), nM())
def Y1(p: Nat, q: Nat) -> Real:
    return h1a(p, q) - 23 * oS(0, p, q) + sum(2 * HT(m, p, m, q) + 2 * HT(p, m, q, m) - HT(m, p, q, m) - HT(p, m, m, q) for m in range(nM())) - sum(SX(0, m, p, m, q) for m in range(nM())) - 3 * sum(SX(1, m, p, m, q) for m in range(nM()))
Esdp = -2 * sum(h1a(p, p) for p in range(nM())) - sum(4 * HT(p, q, p, q) - 2 * HT(p, q, q, p) for p in range(nM()) for q in range(nM()))
def pwt(h: Nat, a: Nat) -> Real:
    return 0.5 if pu(h, a) == pv(h, a) else 1
@table(nA(), 12, 12)
def BB(k: Nat, i: Nat, j: Nat) -> Real:
    return sum(PhiA(ir2(i, j), k, y) * tt(i, j, y) for y in range(2 * nP()))
def ee(k: Nat, p: Nat, q: Nat) -> Real:
    return sg(ir(p), ir2(p, q), 2 * k) * Sm(pk(2 * k), p) * Sm(pk(bar(2 * k)), q) - (BB(k, p, q) if p < 12 and q < 12 else 0)
@table(4, 2, pn(0), nA())
def EE(h: Nat, s: Nat, a: Nat, k: Nat) -> Real:
    return ee(k, pu(h, a), pv(h, a)) + chi(1, s) * ee(k, pv(h, a), pu(h, a))
@table(4, 2, pn(0), nA())
def NE(h: Nat, s: Nat, a: Nat, t: Nat) -> Real:
    return sum(BN(h, s, t, k) * EE(h, s, a, k) for k in range(t + 1)) if a < pn(h) else 0
@table(4, 2, pn(0), pn(0))
def VB(h: Nat, s: Nat, a: Nat, b: Nat) -> Real:
    return sum(NE(h, s, a, t) * NE(h, s, b, t) for t in range(nA())) if b <= a else 0
def Wb(s: Nat, p: Nat, q: Nat, u: Nat, v: Nat) -> Real:
    return W2(p, q, u, v) + W2(q, p, v, u) + chi(1, s) * (W2(q, p, u, v) + W2(p, q, v, u))
assert all(psd(nM(), lambda p, q: oS(c, p, q)) for c in range(3))
assert all(pk(x) < na() for x in range(2 * nA()))
assert all(pu(h, a) < nM() and pv(h, a) < nM() for h in range(4) for a in range(pn(h)))
assert all(sum((pwt(h, a) if pu(h, a) == p and pv(h, a) == q else 0) + (pwt(h, a) if pv(h, a) == p and pu(h, a) == q else 0) for a in range(pn(h))) == (real(1) if ir2(p, q) == h else 0) for h in range(4) for p in range(nM()) for q in range(nM()))
assert all(ir2(p, q) == ir2(r, s) or W2(p, q, r, s) == 0 for p in range(nM()) for q in range(nM()) for r in range(nM()) for s in range(nM()))
assert all(psd(pn(h), lambda a, b: VB(h, s, max(a, b), min(a, b)) + Wb(s, pu(h, a), pv(h, a), pu(h, b), pv(h, b)) + (real(1) if a == b and s == 1 and pu(h, a) == pv(h, a) else 0)) for h in range(4) for s in range(2))

# Gaussian weights for Poincare's inequality. Two sums of Gaussians are shown to be nonnegative, on octrees.
def nX() -> Nat: ...
def bk(i: Nat) -> Nat: ...
def bc(i: Nat) -> Real: ...
def kap() -> Real: ...
def dlt() -> Real: ...
assert 0 < kap() and 0 < dlt() and all(bk(i) < nD() and 0 <= bc(i) for i in range(nX()))
def tn(w: Nat) -> Nat:
    return nX() * 4 + (0 if w == 0 else nV())
@table(2, tn(1))
def tc(w: Nat, j: Nat) -> Real:
    return (-bc(j // 4) if w == 0 else bc(j // 4) * da(bk(j // 4))) if j < nX() * 4 else vc(j - nX() * 4)
@table(tn(1))
def ta(j: Nat) -> Real:
    return da(bk(j // 4)) if j < nX() * 4 else va(j - nX() * 4)
@table(tn(1))
def tx(j: Nat) -> Real:
    return chi(1, j % 4) * dx(bk(j // 4)) if j < nX() * 4 else NX(vA(j - nX() * 4), 0)
@table(tn(1))
def ty(j: Nat) -> Real:
    return chi(2, j % 4) * dy(bk(j // 4)) if j < nX() * 4 else NX(vA(j - nX() * 4), 1)
@table(tn(1))
def tz(j: Nat) -> Real:
    return dz(bk(j // 4)) if j < nX() * 4 else NX(vA(j - nX() * 4), 2)
@table(2, tn(1))
def tf(w: Nat, j: Nat) -> Real:
    return log(1.001 + 150000 * abs(tc(w, j)))
@table(2)
def tbase(w: Nat) -> Real:
    return (kap() if w == 0 else -dlt()) - sum(abs(tc(w, j)) * exp(-tf(w, j)) for j in range(tn(w)))
def bend(c: Real, m: Real, s: Real) -> Real:
    return c * (exp(s) if c < 0 else 1 + s - m)
def cell(w: Nat, x: Real, y: Real, z: Real, h: Real) -> Nat:
    m = 3 * h ** 2
    @table(tn(w))
    def far(j: Nat) -> Nat:
        return 1 if tf(w, j) < ta(j) * (dsq(x, y, z, tx(j), ty(j), tz(j)) * 0.5 - m) else 0
    @table(tn(w))
    def G(j: Nat) -> Real:
        return 0 if far(j) == 1 else exp(-ta(j) * dsq(x, y, z, tx(j), ty(j), tz(j)))
    def f(p: Real, q: Real, r: Real) -> Nat:
        return 1 if 0 <= tbase(w) + sum(0 if far(j) == 1 else G(j) * bend(tc(w, j), ta(j) * m, 2 * ta(j) * ((tx(j) - x) * p + (ty(j) - y) * q + (tz(j) - z) * r)) for j in range(tn(w))) else 0
    return 1 if f(h, h, h) == 1 and f(-h, -h, -h) == 1 and f(h, h, -h) == 1 and f(-h, -h, h) == 1 and f(h, -h, h) == 1 and f(-h, h, -h) == 1 and f(-h, h, h) == 1 and f(h, -h, -h) == 1 else 0
def octree(w: Nat, d: Nat, x: Real, y: Real, z: Real, h: Real) -> Nat:
    return 1 if cell(w, x, y, z, h) == 1 else 0 if d == 0 else prod(octree(w, d - 1, x + (i - 0.5) * h, y + (j - 0.5) * h, z + (k - 0.5) * h, h / 2) for i in range(2) for j in range(2) for k in range(2))
assert all(octree(w, 32, i % 12 + 0.5, i // 12 % 12 + 0.5, i // 144 - 11.5, 0.5) == 1 for i in range(3456) for w in range(2))
assert all(0 <= (kap() if w == 0 else -dlt()) + sum(tc(w, j) if ta(j) == 0 else min(tc(w, j), 0) * exp(-ta(j) * max(12 - max(abs(tx(j)), max(abs(ty(j)), abs(tz(j)))), 0) ** 2) for j in range(tn(w))) for w in range(2))
assert all(0 <= ta(j) for w in range(2) for j in range(tn(w)))
@table(nX())
def bd(i: Nat) -> Real:
    return bc(i) * da(bk(i)) * sqrt(da(bk(i)) / pi) ** 3 / 4

# Trial functions sharpen the crude one-electron bound.
def nB() -> Nat: ...
def tb(p: Nat) -> Nat: ...
def TA(h: Nat, p: Nat, k: Nat) -> Real: ...
def TL(h: Nat, t: Nat, p: Nat) -> Real: ...
assert all(tb(p) < nD() for p in range(nB()))
@table(nV())
def vk(i: Nat) -> Real:
    return vc(i) * sqrt(cpi) ** 3
def sq3(x: Real, y: Real, z: Real) -> Real:
    return x * x + y * y + z * z
def vov(i: Nat, a: Real, x: Real, y: Real, z: Real) -> Real:
    s = a + va(i)
    return vk(i) * exp(-(a * va(i) / s) * sq3(x - NX(vA(i), 0), y, z - NX(vA(i), 2))) / (s * sqrt(s))
def vint(n: Nat, a: Real, x: Real, y: Real, z: Real) -> Real:
    return sum(vov(i, a, x, y, z) for i in range(n))
def vhalf(n: Nat, a: Real, x: Real, y: Real, z: Real) -> Real:
    return 2 * vint(n, a, x, y, z) + vov(n, a, x, y, z)
def vvint(a: Real, x: Real, y: Real, z: Real) -> Real:
    return sum(vc(i) * pK(a, x, y, z, va(i), NX(vA(i), 0), NX(vA(i), 1), NX(vA(i), 2)) * vhalf(i, a + va(i), pM(a, x, va(i), NX(vA(i), 0)), pM(a, y, va(i), NX(vA(i), 1)), pM(a, z, va(i), NX(vA(i), 2))) for i in range(nV()))
def lvint(b: Real, u: Real, v: Real, w: Real, a: Real, x: Real, y: Real, z: Real) -> Real:
    return sum(vc(i) * pK(a, x, y, z, va(i), NX(vA(i), 0), NX(vA(i), 1), NX(vA(i), 2)) * lov(b, u, v, w, a + va(i), pM(a, x, va(i), NX(vA(i), 0)), pM(a, y, va(i), NX(vA(i), 1)), pM(a, z, va(i), NX(vA(i), 2))) for i in range(nV()))
def hgint(a: Real, x: Real, y: Real, z: Real, b: Real, u: Real, v: Real, w: Real) -> Real:
    return -kap() / 2 * lov(a, x, y, z, b, u, v, w) + pK(a, x, y, z, b, u, v, w) * vint(nV(), a + b, pM(a, x, b, u), pM(a, y, b, v), pM(a, z, b, w))
def hhint(a: Real, x: Real, y: Real, z: Real, b: Real, u: Real, v: Real, w: Real) -> Real:
    return kap() ** 2 / 4 * llv(a, x, y, z, b, u, v, w) - kap() / 2 * (lvint(a, x, y, z, b, u, v, w) + lvint(b, u, v, w, a, x, y, z)) + pK(a, x, y, z, b, u, v, w) * vvint(a + b, pM(a, x, b, u), pM(a, y, b, v), pM(a, z, b, w))
@table(nB(), nD(), 4)
def HG0(p: Nat, l: Nat, g: Nat) -> Real:
    return hgint(da(tb(p)), dx(tb(p)), dy(tb(p)), dz(tb(p)), da(l), chi(1, g) * dx(l), chi(2, g) * dy(l), dz(l))
@table(4, nB(), nD())
def HG(h: Nat, p: Nat, l: Nat) -> Real:
    return 4 * sum(chi(h, g) * HG0(p, l, g) for g in range(4))
@table(nB(), nB(), 4)
def HH0(p: Nat, q: Nat, g: Nat) -> Real:
    return hhint(da(tb(p)), dx(tb(p)), dy(tb(p)), dz(tb(p)), da(tb(q)), chi(1, g) * dx(tb(q)), chi(2, g) * dy(tb(q)), dz(tb(q))) if q <= p else 0
def HH(h: Nat, p: Nat, q: Nat) -> Real:
    return 4 * sum(chi(h, g) * HH0(max(p, q), min(p, q), g) for g in range(4))
@table(4, nB(), nD())
def AS(h: Nat, p: Nat, l: Nat) -> Real:
    return sum(TA(h, p, k) * DS(h, l, k) for k in range(nD()))
@table(4, nB(), nB())
def TQ(h: Nat, p: Nat, q: Nat) -> Real:
    return 2 * AS(h, q, tb(p)) - HG(h, p, tb(q)) + sum(bd(i) * (DS(h, tb(p), bk(i)) * DS(h, tb(q), bk(i))) for i in range(nX())) + (HH(h, p, q) - sum(TA(h, q, k) * HG(h, p, k) + TA(h, p, k) * (HG(h, q, k) - AS(h, q, k)) for k in range(nD()))) / dlt()
@table(4, nB(), nB())
def TLQ(h: Nat, t: Nat, i: Nat) -> Real:
    return sum(TL(h, t, j) * TQ(h, i, j) for j in range(t + 1))
assert all(psd(nB(), lambda s, t: (real(1) if s == t else 0) - sum(TL(h, s, i) * TLQ(h, t, i) for i in range(s + 1))) for h in range(4))

# The remaining one-electron inequality.
eps = 1 - kap() - 8 * sum(hy(a) for a in range(6))
@table(4, nD(), nD())
def DCt(h: Nat, j: Nat, k: Nat) -> Real:
    return DC(h, k, j)
@table(4, nD(), nM())
def MC(h: Nat, j: Nat, p: Nat) -> Real:
    return sum(mc(p, k) * DCt(h, j, k) for k in range(nD())) if h == ir(p) else 0
@table(4, nD(), nF())
def OC(h: Nat, j: Nat, k: Nat) -> Real:
    return DCt(h, j, k) - sum(inz(k, p) * MC(h, j, p) for p in range(nM()))
@table(4, nD(), nF())
def QC(h: Nat, j: Nat, k: Nat) -> Real:
    return 1 / 2 * DCt(h, j, k) + sum(qy(k, p) * MC(h, j, p) for p in range(nM()))
@table(4, nD(), nX())
def BC(h: Nat, j: Nat, i: Nat) -> Real:
    return bd(i) * DCt(h, j, bk(i))
@table(4, nD(), nB())
def AC(h: Nat, j: Nat, p: Nat) -> Real:
    return sum(TA(h, p, k) * DCt(h, j, k) for k in range(nD())) + sum(DS(h, tb(p), bk(i)) * BC(h, j, i) for i in range(nX()))
@table(4, nD(), nB())
def FC(h: Nat, j: Nat, t: Nat) -> Real:
    return sum(TL(h, t, p) * AC(h, j, p) for p in range(t + 1))
@table(4, nD(), nF())
def PQ(h: Nat, j: Nat, k: Nat) -> Real:
    return sum(Pen(h, k, l) * QC(h, j, l) for l in range(nF()))
@table(4, nD(), nM())
def YM(h: Nat, j: Nat, p: Nat) -> Real:
    return sum(Y1(p, q) * MC(h, j, q) for q in range(nM()))
@table(4, nD(), 12)
def SC(h: Nat, j: Nat, p: Nat) -> Real:
    return sum(sing(p, k) * OC(h, j, k) for k in range(nF()))
def ns0(h: Nat, i: Nat, j: Nat) -> Real:
    return sum(FC(h, i, t) * FC(h, j, t) for t in range(nB())) - sum(DCt(h, i, bk(t)) * BC(h, j, t) for t in range(nX())) - (1 + eta()) * (1 + 1 / nu()) * sum(QC(h, i, k) * PQ(h, j, k) for k in range(nF()))
@table(4, nD(), nD())
def NS(h: Nat, i: Nat, j: Nat) -> Real:
    return ns0(h, i, j) if j <= i else 0
def one(h: Nat, i: Nat, j: Nat) -> Real:
    return eps * DC(h, i, j) + NS(h, max(i, j), min(i, j)) + sum(MC(h, i, p) * YM(h, j, p) for p in range(nM())) + 2 * sum(MC(h, i, p) * SC(h, j, p) for p in range(12))
assert 0 <= eps
assert all(ir(p) == ir(q) or Y1(p, q) == 0 for p in range(nM()) for q in range(nM()))
assert all(psd(nD() + nF(), lambda i, j: (one(h, i, j) if j < nD() else OC(h, i, j - nD())) if i < nD() else (OC(h, j, i - nD()) if j < nD() else GG(h, i - nD(), j - nD()))) for h in range(4))

# The upper bound: a determinant of Gaussian orbitals.
def nU() -> Nat: ...
def ua(p: Nat) -> Real: ...
def ux(p: Nat) -> Real: ...
def uy(p: Nat) -> Real: ...
def uz(p: Nat) -> Real: ...
def uC(i: Nat, p: Nat) -> Real: ...
def uperm(g: Nat, p: Nat) -> Nat: ...
def nrep() -> Nat: ...
def npair() -> Nat: ...
def urep(p: Nat, q: Nat) -> Nat: ...
def ugr(p: Nat, q: Nat) -> Nat: ...
def upair(p: Nat, q: Nat) -> Nat: ...
def uof(r: Nat) -> Nat: ...
def u1(t: Nat) -> Nat: ...
def u2(t: Nat) -> Nat: ...
assert all(0 < ua(p) and all(uperm(g, p) < nU() and ua(uperm(g, p)) == ua(p) and ux(uperm(g, p)) == chi(1, g) * ux(p) and uy(uperm(g, p)) == chi(2, g) * uy(p) and uz(uperm(g, p)) == uz(p) for g in range(4)) for p in range(nU()))
assert all(((u1(upair(p, q)) == p and u2(upair(p, q)) == q) or (u1(upair(p, q)) == q and u2(upair(p, q)) == p)) and ugr(p, q) < 4 and uof(urep(p, q)) == upair(uperm(ugr(p, q), p), uperm(ugr(p, q), q)) and all(urep(u1(upair(uperm(g, p), uperm(g, q))), u2(upair(uperm(g, p), uperm(g, q)))) == urep(p, q) for g in range(4)) for p in range(nU()) for q in range(nU()))
@table(nU(), nU(), 5)
def UP(p: Nat, q: Nat, c: Nat) -> Real:
    return pK(ua(p), ux(p), uy(p), uz(p), ua(q), ux(q), uy(q), uz(q)) if c == 0 else pM(ua(p), ux(p), ua(q), ux(q)) if c == 1 else pM(ua(p), uy(p), ua(q), uy(q)) if c == 2 else pM(ua(p), uz(p), ua(q), uz(q)) if c == 3 else ua(p) + ua(q)
def eri0(p: Nat, q: Nat, r: Nat, s: Nat) -> Real:
    return UP(p, q, 0) * UP(r, s, 0) * coul(UP(p, q, 4), UP(p, q, 1), UP(p, q, 2), UP(p, q, 3), UP(r, s, 4), UP(r, s, 1), UP(r, s, 2), UP(r, s, 3))
@table(nrep(), npair())
def UE(r: Nat, t: Nat) -> Real:
    return eri0(u1(uof(r)), u2(uof(r)), u1(t), u2(t)) if urep(u1(t), u2(t)) <= r else 0
def eri1(p: Nat, q: Nat, r: Nat, s: Nat) -> Real:
    return UE(urep(p, q), upair(uperm(ugr(p, q), r), uperm(ugr(p, q), s)))
def eri(p: Nat, q: Nat, r: Nat, s: Nat) -> Real:
    return eri1(p, q, r, s) if urep(r, s) <= urep(p, q) else eri1(r, s, p, q)
@table(nU(), nU())
def US(p: Nat, q: Nat) -> Real:
    return ovl(ua(p), ux(p), uy(p), uz(p), ua(q), ux(q), uy(q), uz(q))
@table(nU(), nU())
def UH(p: Nat, q: Nat) -> Real:
    return -lov(ua(p), ux(p), uy(p), uz(p), ua(q), ux(q), uy(q), uz(q)) / 2 - sum(NZ(a) * UP(p, q, 0) * (2 * pi / UP(p, q, 4) * boys0(UP(p, q, 4) * dsq(UP(p, q, 1), UP(p, q, 2), UP(p, q, 3), NX(a, 0), NX(a, 1), NX(a, 2)))) for a in range(6))
def nO() -> Nat: ...
@table(nO(), nU())
def USC(i: Nat, p: Nat) -> Real:
    return sum(US(p, q) * uC(i, q) for q in range(nU()))
@table(nO(), nO())
def OW(i: Nat, j: Nat) -> Real:
    return sum(uC(j, p) * USC(i, p) for p in range(nU())) - sum(OW(k, j) * OW(k, i) / OW(k, k) for k in range(i))
@table(nO(), nU())
def OU(i: Nat, p: Nat) -> Real:
    return (uC(i, p) - sum(OW(k, i) / sqrt(OW(k, k)) * OU(k, p) for k in range(i))) / sqrt(OW(i, i))
assert 12 <= nO() and all(0 < OW(i, i) for i in range(nO()))

@table(nU(), nU())
def UD(p: Nat, q: Nat) -> Real:
    return sum(OU(i, p) * OU(i, q) for i in range(12))
Eup = Enn + sum((UD(p, q) + UD(p, q)) * UH(p, q) for p in range(nU()) for q in range(nU())) + sum(UD(p, q) * sum(UD(r, s) * (4 * eri(p, q, r, s) - 2 * eri(p, s, r, q)) for r in range(nU()) for s in range(nU())) for p in range(nU()) for q in range(nU())) / 2

assert -349.3263 <= show(Eons + Esdp)
assert show(Eup) < -345.4788
```

The certificate's arrays, by value or by size: nq = 18; qA = [0, 0, 1, 1, 1, 1, 1, 1, 2, 2, 2, 3, 3, 3, 4, 4, 5, 5]; qq: 18; qv = [2.4, 3.0, 1.5, 2.0, 2.4, 3.0, 4.0, 6.0, 1.5, 4.0, 6.0, 1.5, 4.0, 6.0, 2.4, 3.0, 2.4, 3.0]; nV = 88; vA: 88; vc: 88; va: 88; vm: 88; eA: 6; hy = [6e-07, 1e-06, 2e-07, 2e-07, 2e-07, 2e-07]; nK = 12; ka: 12; kc: 12; nD = 1090; da: 1090; dx: 1090; dy: 1090; dz: 1090; dr: 1090; nX = 342; bk: 342; bc: 342; kap = 0.585; dlt = 0.07; nB = 173; tb: 173; TA: 4 × 173 × 1090; TL: 4 × 173 × 173; nM = 65; na = 30; irr: 65; mb: 65 × 1090; mX: 65 × 65; mw: 4 × 30; nP = 1943; nA = 493; nF = 530; pk: 3886; ps: 3886; lam: 1943 × 12 × 12; BN: 4 × 2 × 493 × 493; inz: 530 × 65; nu = 2.0; nL = 40; pz: 530 × 40; GL: 4 × 530 × 530; om: 12 × 12; eta = 0.15; cn: 530; cm: 530 × 76; hn = [62, 42, 28, 12]; hm: 4 × 144; gr = [[491, 252, 222, 113], [349, 195, 180, 81], [40, 25, 23, 12]]; gB: 3 × 65 × 65 × 491; gS: 3 × 65 × 65; oS0: 3 × 65 × 65; pn = [782, 547, 489, 327]; pu: 4 × 782; pv: 4 × 782; nU = 129; ua: 129; ux: 129; uy: 129; uz: 129; uC: 12 × 129; uperm: 4 × 129; nrep = 4450; npair = 8385; urep: 129 × 129; ugr: 129 × 129; upair: 129 × 129; uof: 4450; u1: 8385; u2: 8385; nO = 12.

The calls to `show` printed:

```text
[-349.3093742039623147161342 +/- 3.52e-23]
[-345.4788705872209778452143 +/- 4.43e-23]
```

## Proof

Comments that start with `-->` or `/->` are Lean's own output: what is new in the first goal and its hypotheses before the next tactic, apart from very long entries. In them, … is a subterm that hasn't changed since that goal or hypothesis was last shown.

```lean
-- Left out here: 1286 repetitive declarations (quad, quad_add, quad_sub, …, indexLE_energy).
section
noncomputable section
namespace S
open Finset Numerics QM
section
variable {M α β γ δ ε ζ : Type*} [AddCommMonoid M] {s : Finset α} {t : Finset β} {u : Finset γ} {v : Finset δ} {w : Finset ε} {z : Finset ζ} {R : M}
theorem pull2 {f : α → β → M} (h : ∑ b ∈ t, ∑ a ∈ s, f a b = R) : ∑ a ∈ s, ∑ b ∈ t, f a b = R := sum_comm.trans h
theorem pull3 {f : α → β → γ → M} (h : ∑ c ∈ u, ∑ a ∈ s, ∑ b ∈ t, f a b c = R) : ∑ a ∈ s, ∑ b ∈ t, ∑ c ∈ u, f a b c = R :=
  (sum_congr rfl fun _ _ => pull2 rfl).trans (pull2 h)
theorem pull4 {f : α → β → γ → δ → M} (h : ∑ d ∈ v, ∑ a ∈ s, ∑ b ∈ t, ∑ c ∈ u, f a b c d = R) : ∑ a ∈ s, ∑ b ∈ t, ∑ c ∈ u, ∑ d ∈ v, f a b c d = R :=
  (sum_congr rfl fun _ _ => pull3 rfl).trans (pull2 h)
theorem pull5 {f : α → β → γ → δ → ε → M} (h : ∑ e ∈ w, ∑ a ∈ s, ∑ b ∈ t, ∑ c ∈ u, ∑ d ∈ v, f a b c d e = R) : ∑ a ∈ s, ∑ b ∈ t, ∑ c ∈ u, ∑ d ∈ v, ∑ e ∈ w, f a b c d e = R :=
  (sum_congr rfl fun _ _ => pull4 rfl).trans (pull2 h)
theorem pull6 {f : α → β → γ → δ → ε → ζ → M} (h : ∑ g ∈ z, ∑ a ∈ s, ∑ b ∈ t, ∑ c ∈ u, ∑ d ∈ v, ∑ e ∈ w, f a b c d e g = R) : ∑ a ∈ s, ∑ b ∈ t, ∑ c ∈ u, ∑ d ∈ v, ∑ e ∈ w, ∑ g ∈ z, f a b c d e g = R :=
  (sum_congr rfl fun _ _ => pull5 rfl).trans (pull2 h)
theorem sc {n : ℕ} {f g : ℕ → M} (h : ∀ i < n, f i = g i) : Σ i ≺ n, f i = Σ i ≺ n, g i := sum_congr rfl fun i hi => h i (mem_range.1 hi)
theorem sc' {f g : α → M} (h : ∀ i, f i = g i) : ∑ i ∈ s, f i = ∑ i ∈ s, g i := sum_congr rfl fun i _ => h i
theorem sum_lt {m n : ℕ} (h : m ≤ n) (f : ℕ → M) : Σ i ≺ n, (if i < m then f i else 0) = Σ i ≺ m, f i := by
  rw [← sum_filter]; congr 1; ext; simp; omega
theorem sum_two (n : ℕ) (f : ℕ → M) : Σ i ≺ 2 * n, f i = Σ i ≺ n, (f (2 * i) + f (2 * i + 1)) := by
  induction n with
  | zero => simp
  | succ n ih => rw [Nat.mul_succ, sum_range_succ, sum_range_succ, sum_range_succ, ih, add_assoc]
end
/-- Equality of nested sums up to their order. -/
syntax "sumperm" : tactic
macro "sstep" : tactic => `(tactic| ((with_reducible_and_instances apply sc'); intro _; sumperm))
macro_rules | `(tactic| sumperm) => `(tactic| first
  | with_reducible rfl
  | sstep
  | ((with_reducible_and_instances apply pull2); sstep)
  | ((with_reducible_and_instances apply pull3); sstep)
  | ((with_reducible_and_instances apply pull4); sstep)
  | ((with_reducible_and_instances apply pull5); sstep)
  | ((with_reducible_and_instances apply pull6); sstep)
  | ring1)
macro "sums" : tactic => `(tactic| ((try simp only [Finset.mul_sum, Finset.sum_mul, Finset.sum_div]) <;> sumperm))
macro "lin" loc:(Lean.Parser.Tactic.location)? : tactic => `(tactic| simp only [map_sum, map_smul, map_add, map_sub, map_neg, LinearMap.sum_apply, LinearMap.smul_apply, LinearMap.add_apply, LinearMap.sub_apply, LinearMap.neg_apply, smul_eq_mul] $[$loc]?)

theorem x4_lt (a b) : x4 a b < 4 := by unfold x4; omega
theorem x4_comm (a b) : x4 a b = x4 b a := by unfold x4; omega
theorem x4_cancel {a b} (ha : a < 4) : x4 (x4 a b) b = a := by unfold x4; /-> ⊢ ((a + b) % 2 + 2 * ((a / 2 + b / 2) % 2) + b) % 2 + 2 * ((((a + b) % 2 + 2 * ((a / 2 + b / 2) % 2)) / 2 + b / 2) % 2) = a -/ omega
theorem x4_cancel' {a b} (ha : a < 4) : x4 b (x4 b a) = a := by unfold x4; /-> ⊢ (b + ((b + a) % 2 + 2 * ((b / 2 + a / 2) % 2))) % 2 + 2 * ((b / 2 + ((b + a) % 2 + 2 * ((b / 2 + a / 2) % 2)) / 2) % 2) = a -/ omega
theorem chi_comm (a b) : chi a b = chi b a := by simp only [chi, and_comm]
@[simp] theorem chi_zero (a) : chi a 0 = 1 := by simp [chi]
theorem chi_pm (a b) : chi a b = 1 ∨ chi a b = -1 := by unfold chi; /-> ⊢ ((if a % 2 = 1 ∧ b % 2 = 1 then -1 else 1) * if a / 2 % 2 = 1 ∧ b / 2 % 2 = 1 then -1 else 1) = 1 ∨ ((if a % 2 = 1 ∧ b % 2 = 1 then -1 else 1) * if a / 2 % 2 = 1 ∧ b / 2 % 2 = 1 then -1 else 1) = -1 -/ split_ifs <;> simp
theorem chi_sq (a b) : chi a b ^ 2 = 1 := by rcases chi_pm a b with h | h <;> simp [h]
theorem chi_x4 (a b g) : chi (x4 a b) g = chi a g * chi b g := by
  have e (a b g : ℕ) : (if (a + b) % 2 = 1 ∧ g = 1 then -1 else 1 : ℝ) = (if a % 2 = 1 ∧ g = 1 then -1 else 1) * (if b % 2 = 1 ∧ g = 1 then -1 else 1) := by
    split_ifs <;> first | omega | simp
  have h1 : x4 a b % 2 = (a + b) % 2 := by unfold x4; /-> ⊢ ((a + b) % 2 + 2 * ((a / 2 + b / 2) % 2)) % 2 = (a + b) % 2 -/ omega
  have h2 : x4 a b / 2 % 2 = (a / 2 + b / 2) % 2 := by unfold x4; /-> ⊢ ((a + b) % 2 + 2 * ((a / 2 + b / 2) % 2)) / 2 % 2 = (a / 2 + b / 2) % 2 -/ omega
  simp only [chi, h1, h2, e]; /-> ⊢ ((if a % 2 = 1 ∧ g % 2 = 1 then -1 else 1) * if b % 2 = 1 ∧ g % 2 = 1 then -1 else 1) * ((if a / 2 % 2 = 1 ∧ g / 2 % 2 = 1 then -1 else 1) * if b / 2 % 2 = 1 ∧ g / 2 % 2 = 1 then -1 else 1) = ((if a % 2 = 1 ∧ g % 2 = 1 then -1 else 1) * if a / 2 % 2 = 1 ∧ g / 2 % 2 = 1 then -1 else 1) * ((if b % 2 = 1 ∧ g % 2 = 1 then -1 else 1) * if b / 2 % 2 = 1 ∧ g / 2 % 2 = 1 then -1 else 1) -/ ring
theorem chi_x4' (a b g) : chi g (x4 a b) = chi g a * chi g b := by simp only [chi_comm g, chi_x4]
theorem sum_x4 {M} [AddCommMonoid M] (H : ℕ) (f : ℕ → M) : Σ h ≺ 4, f (x4 h H) = Σ h ≺ 4, f h :=
  sum_nbij' (x4 · H) (x4 · H) (by simp [x4_lt]) (by simp [x4_lt]) (fun a h => x4_cancel (by simpa using h)) (fun a h => x4_cancel (by simpa using h)) (fun _ _ => rfl)

theorem lower {f : ℕ → ℕ → ℝ} {i j : ℕ} (h : f j i = f i j) : (if min i j ≤ max i j then f (max i j) (min i j) else 0) = f i j := by
  rcases le_total i j with k | k <;> simp [k, h]

theorem exists_inv {n : ℕ} {A : ℕ → ℕ → ℝ} (h : ∀ x, quad n A x = 0 → ∀ i < n, x i = 0) (M : Type) [AddCommGroup M] [Module ℝ M] (y : ℕ → M) :
    ∃ x : ℕ → M, ∀ i < n, y i = Σ j ≺ n, A i j • x j := by
  let B : Matrix (Fin n) (Fin n) ℝ := .of fun i j => A i j
  have hd : B.det ≠ 0 := fun h0 => by
    --> h0 : B.det = 0  ⊢ False
    obtain ⟨v, hv, e⟩ := Matrix.exists_mulVec_eq_zero_iff.2 h0
    --> v : Fin n → ℝ;  hv : v ≠ 0;  e : B.mulVec v = 0
    refine hv (funext fun i => ?_)
    --> i : Fin n  ⊢ v i = 0 i
    have := h (fun i => if h : i < n then v ⟨i, h⟩ else 0) (by
      --> ⊢ (quad n A fun i => if h : i < n then v ⟨i, h⟩ else 0) = 0
      simp only [quad, sum_range, Fin.is_lt, dite_true, mul_assoc, ← mul_sum]
      --> ⊢ ∑ x, v ⟨↑x, ⋯⟩ * ∑ x_1, A ↑x ↑x_1 * v ⟨↑x_1, ⋯⟩ = 0
      exact sum_eq_zero fun i _ => mul_eq_zero_of_right _ (congrFun e i)) i i.2
    --> this : (if h : ↑i < n then v ⟨↑i, h⟩ else 0) = 0
    simpa using this
  refine ⟨fun j => if h : j < n then ∑ k, B⁻¹ ⟨j, h⟩ k • y k else 0, fun i hi => ?_⟩
  --> i : ℕ;  hi : i < n
  --> ⊢ y i = ∑ j ∈ range n, A i j • (fun j => if h : j < n then ∑ k, B⁻¹ ⟨j, h⟩ k • y ↑k else 0) j
  simp only [sum_range, Fin.is_lt, dite_true, smul_sum, smul_smul]
  --> ⊢ y i = ∑ x, ∑ x_1, (A i ↑x * B⁻¹ ⟨↑x, ⋯⟩ x_1) • y ↑x_1
  rw [sum_comm]
  --> ⊢ y i = ∑ y_1, ∑ x, (A i ↑x * B⁻¹ ⟨↑x, ⋯⟩ y_1) • y ↑y_1
  have e (k) : ∑ j : Fin n, A i j * B⁻¹ j k = (1 : Matrix (Fin n) (Fin n) ℝ) ⟨i, hi⟩ k := by rw [← B.mul_nonsing_inv hd.isUnit]; /-> ⊢ ∑ j, A i ↑j * B⁻¹ j k = (B * B⁻¹) ⟨i, hi⟩ k -/ rfl
  simp [← sum_smul, e, Matrix.one_apply]
theorem definite {n : ℕ} {A : ℕ → ℕ → ℝ} {d : ℕ → ℝ} (hd : ∀ i < n, 0 < d i) (h : psd n fun i j => A i j - if i = j then d i else 0) :
    ∀ x, quad n A x = 0 → ∀ i < n, x i = 0 := by
  intro x hx i hi
  --> x : ℕ → ℝ;  hx : quad n A x = 0;  i : ℕ;  hi : i < n
  have := quad_le h x
  --> this : quad n (fun i j => if i = j then d i else 0) x ≤ quad n A x
  rw [quad_diagonal, hx] at this
  --> this : ∑ i ∈ range n, d i * x i ^ 2 ≤ 0
  have h2 := single_le_sum (f := fun i => d i * x i ^ 2) (fun i hi => mul_nonneg (hd i (mem_range.1 hi)).le (sq_nonneg _)) (mem_range.2 hi)
  --> h2 : d i * x i ^ 2 ≤ ∑ x_1 ∈ range n, d x_1 * x x_1 ^ 2
  by_contra h0
  --> h0 : ¬x i = 0  ⊢ False
  have h3 := hd i hi
  --> h3 : 0 < d i
  have : 0 < d i * x i ^ 2 := by positivity
  linarith

theorem inner_proj {n : ℕ} {L Q : ℕ → ℕ → ℝ} (h : psd n fun s t => (if s = t then 1 else 0) - Σ i ≺ s + 1, L s i * Σ j ≺ t + 1, L t j * Q i j) (y : ℕ → ℝ) :
    ∃ b : ℕ → ℝ, Σ t ≺ n, (Σ i ≺ t + 1, L t i * y i) ^ 2 ≤ 2 * Σ i ≺ n, b i * y i - quad n Q b := by
  obtain ⟨K, hK⟩ : ∃ K : ℕ → ℕ → ℝ, ∀ t < n, ∀ f : ℕ → ℝ, Σ i ≺ t + 1, L t i * f i = Σ i ≺ n, K t i * f i :=
    ⟨fun t i => if i < t + 1 then L t i else 0, fun t ht f => by simp only [ite_mul, zero_mul]; /-> t : ℕ;  ht : t < n;  f : ℕ → ℝ  ⊢ ∑ i ∈ range (t + 1), L t i * f i = ∑ x ∈ range n, if x < t + 1 then L t x * f x else 0 -/ rw [sum_lt ht]⟩
  obtain ⟨z, hz⟩ : ∃ z : ℕ → ℝ, ∀ t, z t = Σ i ≺ t + 1, L t i * y i := ⟨_, fun _ => rfl⟩
  refine ⟨fun i => Σ t ≺ n, z t * K t i, ?_⟩
  --> ⊢ … ≤ 2 * ∑ i ∈ range n, (fun i => ∑ t ∈ range n, z t * K t i) i * y i - quad n Q fun i => ∑ t ∈ range n, z t * K t i
  have h1 := quad_le h z
  --> h1 : quad n (fun i j => ∑ i_1 ∈ range (i + 1), L i i_1 * ∑ j_1 ∈ range (j + 1), L j j_1 * Q i_1 j_1) z ≤ quad n (fun i j => if i = j then 1 else 0) z
  rw [quad_diagonal (fun _ => 1)] at h1
  --> h1 : … ≤ ∑ i ∈ range n, 1 * z i ^ 2
  have h2 : Σ i ≺ n, (Σ t ≺ n, z t * K t i) * y i = Σ t ≺ n, z t ^ 2 := by
    trans Σ t ≺ n, z t * Σ i ≺ n, K t i * y i
    --> ⊢ ∑ i ∈ range n, (∑ t ∈ range n, z t * K t i) * y i = ∑ t ∈ range n, z t * ∑ i ∈ range n, K t i * y i
    · sums
    --> ⊢ ∑ t ∈ range n, z t * ∑ i ∈ range n, K t i * y i = ∑ t ∈ range n, z t ^ 2
    · exact sc fun t ht => by rw [← hK t ht, ← hz, sq]
  have h3 : quad n Q (fun i => Σ t ≺ n, z t * K t i) = quad n (fun s t => Σ i ≺ s + 1, L s i * Σ j ≺ t + 1, L t j * Q i j) z := by
    rw [quad_conj]; refine sc fun s hs => sc fun t ht => ?_
    --> s : ℕ;  hs : s < n;  t : ℕ;  ht : t < n
    --> ⊢ (z s * ∑ i ∈ range n, ∑ j ∈ range n, K s i * Q i j * K t j) * z t = z s * … s t * z t
    beta_reduce; rw [hK s hs]; simp only [fun i => hK t ht (Q i)]; simp only [mul_sum, sum_mul]; with_reducible_and_instances apply sc'
    --> ⊢ ∀ (i : ℕ), ∑ i_1 ∈ range n, z s * (K s i * Q i i_1 * K t i_1) * z t = ∑ i_1 ∈ range n, z s * (K s i * (K t i_1 * Q i i_1)) * z t
    intro _; with_reducible_and_instances apply sc'
    --> ⊢ ∀ (i : ℕ), z s * (K s i✝ * Q i✝ i * K t i) * z t = z s * (K s i✝ * (K t i * Q i✝ i)) * z t
    intro _; /-> ⊢ z s * (K s i✝¹ * Q i✝¹ i✝ * K t i✝) * z t = z s * (K s i✝¹ * (K t i✝ * Q i✝¹ i✝)) * z t -/ ring1
  simp only [← hz, one_mul] at *
  --> hz : ∀ (t : ℕ), True;  h1 : … ≤ ∑ x ∈ range n, z x ^ 2
  --> ⊢ ∑ x ∈ range n, z x ^ 2 ≤ 2 * ∑ x ∈ range n, (∑ t ∈ range n, z t * K t x) * y x - …
  linarith

notation "Fn" => Space → ℝ
abbrev Bil (M : Type) [AddCommGroup M] [Module ℝ M] := M →ₗ[ℝ] M →ₗ[ℝ] ℝ
def rapidS : Submodule ℝ Fn where
  carrier := {f | Rapid f}
  zero_mem' := Rapid.zero
  add_mem' := fun a b => Rapid.add a b
  smul_mem' := fun c _ h => Rapid.const_mul h c
def trialS : Submodule ℝ Fn where
  carrier := {f | Trial f}
  zero_mem' := Trial.zero
  add_mem' := fun a b => Trial.add a b
  smul_mem' := fun c f (h : Trial f) => show Trial fun x => c * f x by fun_prop
theorem comb_mem {V : Submodule ℝ Fn} {n : ℕ} {f : ℕ → Fn} (h : ∀ i < n, f i ∈ V) (c : ℕ → ℝ) : Σ i ≺ n, c i • f i ∈ V :=
  V.sum_mem fun i hi => V.smul_mem _ (h i (mem_range.1 hi))
theorem exists_proj (V : Submodule ℝ Fn) : ∃ p : Fn →ₗ[ℝ] Fn, (∀ f, p f ∈ V) ∧ ∀ f ∈ V, p f = f := by
  obtain ⟨g, hg⟩ := V.subtype.exists_leftInverse_of_injective V.ker_subtype
  --> g : (Space → ℝ) →ₗ[ℝ] ↥V;  hg : g ∘ₗ V.subtype = LinearMap.id
  exact ⟨V.subtype ∘ₗ g, fun f => (g f).2, fun f hf => congrArg Subtype.val (LinearMap.congr_fun hg ⟨f, hf⟩)⟩
def rp : Fn →ₗ[ℝ] Fn := (exists_proj rapidS).choose
theorem rp_rapid (f) : Rapid (rp f) := (exists_proj rapidS).choose_spec.1 f
theorem rp_eq {f} (h : Rapid f) : rp f = f := (exists_proj rapidS).choose_spec.2 f h
def mkLin {A B : Type*} [AddCommGroup A] [Module ℝ A] [AddCommGroup B] [Module ℝ B] (F : A → B) (h : ∀ (s t : ℝ) f g, F (s • f + t • g) = s • F f + t • F g) : A →ₗ[ℝ] B where
  toFun := F
  map_add' f g := by simpa using h 1 1 f g
  map_smul' s f := by simpa using h s 0 f 0
def mkBil (F : Fn → Fn → ℝ) (hs : ∀ f g, F f g = F g f) (h : ∀ w (s t : ℝ) f g, F w (s • f + t • g) = s * F w f + t * F w g) : Bil Fn :=
  mkLin (fun w => mkLin (F w) (h w)) fun s t f g => LinearMap.ext fun w => by
    --> ⊢ (mkLin (F (s • f + t • g)) ⋯) w = (s • mkLin (F f) ⋯ + t • mkLin (F g) ⋯) w
    show F _ w = s * F f w + t * F g w
    --> ⊢ F (s • f + t • g) w = s * F f w + t * F g w
    simp only [hs _ w, h]
/-- The inner product, extended linearly to all functions. -/
@[irreducible] def ip : Bil Fn := mkBil (fun f g => ∫ x, rp f x * rp g x) (by simp [mul_comm]) fun w s t f g => by
  --> ⊢ ∫ (x : Space), rp w x * rp (s • f + t • g) x = (s * ∫ (x : Space), rp w x * rp f x) + t * ∫ (x : Space), rp w x * rp g x
  have := rp_rapid w; have := rp_rapid f; have := rp_rapid g
  --> this✝¹ : Rapid (rp w);  this✝ : Rapid (rp f);  this : Rapid (rp g)
  rw [← integral_const_mul, ← integral_const_mul, ← integral_add (by fun_prop) (by fun_prop)]
  --> ⊢ ∫ (x : Space), rp w x * rp (s • f + t • g) x = ∫ (a : Space), s * (rp w a * rp f a) + t * (rp w a * rp g a)
  congr 1; ext x; simp; /-> x : Space  ⊢ rp w x * (s * rp f x + t * rp g x) = s * (rp w x * rp f x) + t * (rp w x * rp g x) -/ ring
theorem ip_def (f g) : ip f g = ∫ x, rp f x * rp g x := by unfold ip; /-> ⊢ ((mkBil (fun f g => ∫ (x : Space), rp f x * rp g x) ip._proof_1 ip._proof_2) f) g = ∫ (x : Space), rp f x * rp g x -/ rfl
theorem ip_eq {f g} (hf : Rapid f) (hg : Rapid g) : ip f g = ∫ x, f x * g x := by rw [ip_def, rp_eq hf, rp_eq hg]
theorem ip_comm (f g) : ip f g = ip g f := by simp [ip_def, mul_comm]
theorem ip_nonneg (f) : 0 ≤ ip f f := by rw [ip_def]; /-> ⊢ 0 ≤ ∫ (x : Space), rp f x * rp f x -/ exact integral_nonneg fun _ => mul_self_nonneg _

theorem psd_bil {A : Type} [AddCommGroup A] [Module ℝ A] {n : ℕ} {G : ℕ → ℕ → ℝ} (hG : psd n G) (hs : ∀ i j, G i j = G j i) (B : Bil A) (h : ∀ x, 0 ≤ B x x) (v : ℕ → A) :
    0 ≤ Σ i ≺ n, Σ j ≺ n, G i j * B (v i) (v j) := by
  simp only [mul_comm (G _ _)]
  --> ⊢ 0 ≤ ∑ x ∈ range n, ∑ x_1 ∈ range n, (B (v x)) (v x_1) * G x x_1
  refine psd_trace (fun x => (h (Σ i ≺ n, x i • v i)).trans_eq ?_) hG fun i _ j _ => hs i j
  --> x : ℕ → ℝ
  --> ⊢ (B (∑ i ∈ range n, x i • v i)) (∑ i ∈ range n, x i • v i) = ∑ i ∈ range n, ∑ j ∈ range n, x i * (B (v i)) (v j) * x j
  lin; /-> ⊢ ∑ x_1 ∈ range n, x x_1 * ∑ x_2 ∈ range n, x x_2 * (B (v x_2)) (v x_1) = … -/ sums
end S
end
end

-- Module Gauss
section
noncomputable section
namespace S
open Finset Numerics QM Real
def gs (a x y z : ℝ) (r : Space) : ℝ := exp (-a * dsq (r 0) (r 1) (r 2) x y z)
def lg (a x y z : ℝ) (r : Space) : ℝ := (4 * a ^ 2 * dsq (r 0) (r 1) (r 2) x y z - 6 * a) * gs a x y z r
variable {a b x y z u v w : ℝ}
theorem nsq (r s : Space) : ‖r - s‖ ^ 2 = dsq (r 0) (r 1) (r 2) (s 0) (s 1) (s 2) := by
  simp [EuclideanSpace.norm_sq_eq, Fin.sum_univ_three, dsq]
theorem dsq_comm : dsq x y z u v w = dsq u v w x y z := by unfold dsq; ring
theorem gs_eq (r) : gs a x y z r = exp (-a * ‖r - !₂[x, y, z]‖ ^ 2) := by rw [nsq]; /-> ⊢ gs a x y z r = rexp (-a * dsq (r.ofLp 0) (r.ofLp 1) (r.ofLp 2) (!₂[x, y, z].ofLp 0) (!₂[x, y, z].ofLp 1) (!₂[x, y, z].ofLp 2)) -/ rfl
theorem gs_gto : gs a x y z = gto a !₂[x, y, z] 0 := by ext r; /-> r : Space  ⊢ gs a x y z r = gto a !₂[x, y, z] 0 r -/ simp [gto, gs_eq]
theorem gs_pos (r) : 0 < gs a x y z r := exp_pos _
theorem gs_trial (h : 0 < a) : Trial (gs a x y z) := gs_gto ▸ trial_gto h
@[fun_prop] theorem gs_smooth {n} : ContDiff ℝ n (gs a x y z) := by unfold gs dsq; /-> ⊢ ContDiff ℝ n fun r => rexp (-a * ((r.ofLp 0 - x) ^ 2 + (r.ofLp 1 - y) ^ 2 + (r.ofLp 2 - z) ^ 2)) -/ fun_prop
@[fun_prop] theorem gs_cont : Continuous (gs a x y z) := (gs_smooth (n := 0)).continuous
theorem gs_slow (h : 0 ≤ a) : Slow (gs a x y z) := .of_bounded gs_cont.measurable 1 fun r => by
  --> ⊢ |gs a x y z r| ≤ 1
  rw [abs_of_pos (gs_pos r), gs_eq, exp_le_one_iff, neg_mul, neg_nonpos]; /-> ⊢ 0 ≤ a * ‖r - !₂[x, y, z]‖ ^ 2 -/ positivity
theorem lap_gs : lap (gs a x y z) = lg a x y z := by
  ext r; rw [lg, gs_gto, lap_gto]
  --> r : Space
  --> ⊢ (fun x_1 => ∑ k, (↑(0 k) * (↑(0 k) - 1) * gto a !₂[x, y, z] (Function.update 0 k (0 k - 2)) x_1 - 2 * a * (2 * ↑(0 k) + 1) * gto a !₂[x, y, z] 0 x_1 + 4 * a ^ 2 * gto a !₂[x, y, z] (Function.update 0 k (0 k + 2)) x_1)) r = (4 * a ^ 2 * dsq (r.ofLp 0) (r.ofLp 1) (r.ofLp 2) x y z - 6 * a) * gto a !₂[x, y, z] 0 r
  simp [gto, Fin.sum_univ_three, Fin.prod_univ_three, dsq]; ring
theorem lg_trial (h : 0 < a) : Trial (lg a x y z) := by rw [← lap_gs, gs_gto]; /-> ⊢ Trial (lap (gto a !₂[x, y, z] 0)) -/ exact trial_lap_gto h
theorem gs_mul (h : 0 < a + b) (r) : gs a x y z r * gs b u v w r = pK a x y z b u v w * gs (a + b) (pM a x b u) (pM a y b v) (pM a z b w) r := by
  simp only [gs, pK, ← exp_add, dsq, pM]; congr 1; field_simp; /-> ⊢ (-(a * ((r.ofLp 0 - x) ^ 2 + (r.ofLp 1 - y) ^ 2 + (r.ofLp 2 - z) ^ 2)) + -(b * ((r.ofLp 0 - u) ^ 2 + (r.ofLp 1 - v) ^ 2 + (r.ofLp 2 - w) ^ 2))) * (a + b) = -(a * b * ((x - u) ^ 2 + (y - v) ^ 2 + (z - w) ^ 2)) + -((r.ofLp 0 * (a + b) - (a * x + b * u)) ^ 2 + (r.ofLp 1 * (a + b) - (a * y + b * v)) ^ 2 + (r.ofLp 2 * (a + b) - (a * z + b * w)) ^ 2) -/ ring
theorem gd0 : qm_gauss_derivative 0 a x = 1 := by rw [qm_gauss_derivative, if_pos rfl]
theorem gd1 : qm_gauss_derivative 1 a x = -2 * a * x := by rw [qm_gauss_derivative, if_neg one_ne_zero, if_pos rfl]
theorem gd2 : qm_gauss_derivative 2 a x = 4 * a ^ 2 * x ^ 2 - 2 * a := by rw [qm_gauss_derivative]; norm_num [gd0, gd1]; ring
theorem gd3 : qm_gauss_derivative 3 a x = 12 * a ^ 2 * x - 8 * a ^ 3 * x ^ 3 := by rw [qm_gauss_derivative]; norm_num [gd2, gd1]; ring
theorem gd4 : qm_gauss_derivative 4 a x = 16 * a ^ 4 * x ^ 4 - 48 * a ^ 3 * x ^ 2 + 12 * a ^ 2 := by rw [qm_gauss_derivative]; norm_num [gd2, gd3]; ring
theorem gs_h (r) : gs a x y z r = hermiteGauss a 0 (!₂[x, y, z] - r) := by rw [hermiteGauss_zero, gs_eq, norm_sub_rev]
theorem lg_h (r) : lg a x y z r = ∑ k : Fin 3, hermiteGauss a (Pi.single k 2) (!₂[x, y, z] - r) := by
  rw [lg, gs_eq, norm_sub_rev]
  --> ⊢ (4 * a ^ 2 * dsq (r.ofLp 0) (r.ofLp 1) (r.ofLp 2) x y z - 6 * a) * rexp (-a * ‖!₂[x, y, z] - r‖ ^ 2) = …
  simp [hermiteGauss, Fin.sum_univ_three, Fin.prod_univ_three, gd0, gd2, gd4, dsq]; /-> ⊢ (4 * a ^ 2 * ((r.ofLp 0 - x) ^ 2 + (r.ofLp 1 - y) ^ 2 + (r.ofLp 2 - z) ^ 2) - 6 * a) * rexp (-(a * ‖!₂[x, y, z] - r‖ ^ 2)) = (4 * a ^ 2 * (x - r.ofLp 0) ^ 2 - 2 * a) * rexp (-(a * ‖!₂[x, y, z] - r‖ ^ 2)) + (4 * a ^ 2 * (y - r.ofLp 1) ^ 2 - 2 * a) * rexp (-(a * ‖!₂[x, y, z] - r‖ ^ 2)) + (4 * a ^ 2 * (z - r.ofLp 2) ^ 2 - 2 * a) * rexp (-(a * ‖!₂[x, y, z] - r‖ ^ 2)) -/ ring
theorem int_gg (ha : 0 < a) (hb : 0 ≤ b) : ∫ r, gs a x y z r * gs b u v w r = ovl a x y z b u v w := by
  simp only [gs_h]; rw [hermiteGauss_overlap ha hb]; /-> ⊢ (-1) ^ (0 0 + 0 1 + 0 2) * √(π / (a + b)) ^ 3 * hermiteGauss (a * b / (a + b)) (0 + 0) (!₂[x, y, z] - !₂[u, v, w]) = ovl a x y z b u v w -/ simp [hermiteGauss_zero, ovl, pK, nsq, cpi]
theorem int_lg (ha : 0 < a) (hb : 0 < b) : ∫ r, lg a x y z r * gs b u v w r = lov a x y z b u v w := by
  simp only [gs_h, lg_h, sum_mul]
  --> ⊢ ∫ (r : Space), ∑ i, hermiteGauss a (Pi.single i 2) (!₂[x, y, z] - r) * hermiteGauss b 0 (!₂[u, v, w] - r) = lov a x y z b u v w
  rw [integral_finsetSum _ fun _ _ => by fun_prop (disch := assumption)]
  --> ⊢ ∑ i, ∫ (a_1 : Space), hermiteGauss a (Pi.single i 2) (!₂[x, y, z] - a_1) * hermiteGauss b 0 (!₂[u, v, w] - a_1) = lov a x y z b u v w
  simp only [hermiteGauss_overlap ha hb.le]
  --> ⊢ ∑ x_1, (-1) ^ (0 0 + 0 1 + 0 2) * √(π / (a + b)) ^ 3 * hermiteGauss (a * b / (a + b)) (Pi.single x_1 2 + 0) (!₂[x, y, z] - !₂[u, v, w]) = lov a x y z b u v w
  simp [hermiteGauss, Fin.sum_univ_three, Fin.prod_univ_three, gd0, gd2, gd4, lov, ovl, pK, nsq, dsq, cpi]; ring
theorem int_ll (ha : 0 < a) (hb : 0 < b) : ∫ r, lg a x y z r * lg b u v w r = llv a x y z b u v w := by
  simp only [lg_h, sum_mul_sum, ← sum_product']
  --> ⊢ ∫ (r : Space), ∑ x_1 ∈ univ ×ˢ univ, hermiteGauss a (Pi.single x_1.1 2) (!₂[x, y, z] - r) * hermiteGauss b (Pi.single x_1.2 2) (!₂[u, v, w] - r) = llv a x y z b u v w
  rw [integral_finsetSum _ fun _ _ => by fun_prop (disch := assumption)]
  --> ⊢ ∑ i ∈ univ ×ˢ univ, ∫ (a_1 : Space), hermiteGauss a (Pi.single i.1 2) (!₂[x, y, z] - a_1) * hermiteGauss b (Pi.single i.2 2) (!₂[u, v, w] - a_1) = llv a x y z b u v w
  simp only [hermiteGauss_overlap ha hb.le, sum_product]
  --> ⊢ ∑ x_1, ∑ x_2, (-1) ^ (Pi.single x_2 2 0 + Pi.single x_2 2 1 + Pi.single x_2 2 2) * √(π / (a + b)) ^ 3 * hermiteGauss (a * b / (a + b)) (Pi.single x_1 2 + Pi.single x_2 2) (!₂[x, y, z] - !₂[u, v, w]) = llv a x y z b u v w
  simp [hermiteGauss, Fin.sum_univ_three, Fin.prod_univ_three, gd0, gd2, gd4, llv, ovl, pK, nsq, dsq, cpi]; ring
theorem boys0_eq (x) : boys0 x = boys 0 x := by
  simp only [boys0, crt]; split_ifs with h; /-> h : x < 1e-9  ⊢ boys 0 x = boys 0 x -/ rfl
  --> h : ¬x < 1e-9  ⊢ √π / 2 * erf √x / √x = boys 0 x
  have hx : 0 < x := by linarith
  have := softCoulomb_eq_erf 1 (sqrt_pos.2 hx).ne'
  --> this : softCoulomb 1 √x = erf (1 * √x) / √x
  rw [softCoulomb_eq_boys, sq_sqrt hx.le] at this
  --> this : 2 * 1 / √π * boys 0 (1 ^ 2 * x) = erf (1 * √x) / √x
  simp only [one_mul, one_pow] at this
  --> this : 2 * 1 / √π * boys 0 x = erf √x / √x
  rw [mul_div_assoc, ← this]; /-> ⊢ √π / 2 * (2 * 1 / √π * boys 0 x) = boys 0 x -/ field_simp
theorem int_coul (ha : 0 < a) (hb : 0 < b) : ∫ r, ∫ s, gs a x y z r * gs b u v w s / ‖r - s‖ = coul a x y z b u v w := by
  simp only [gs_h]
  --> ⊢ ∫ (r : Space) (s : Space), hermiteGauss a 0 (!₂[x, y, z] - r) * hermiteGauss b 0 (!₂[u, v, w] - s) / ‖r - s‖ = coul a x y z b u v w
  rw [hermiteGauss_repulsion ha hb, show (0 + 0 : Fin 3 → ℕ) = ![0, 0, 0] by decide, hermiteCoulomb_zero]
  --> ⊢ 2 * π ^ 2 * √(π / (a + b)) / (a * b) * ((-1) ^ (0 0 + 0 1 + 0 2) * ((-2 * (a * b / (a + b))) ^ 0 * boys 0 (a * b / (a + b) * ((!₂[x, y, z] - !₂[u, v, w]).ofLp 0 ^ 2 + (!₂[x, y, z] - !₂[u, v, w]).ofLp 1 ^ 2 + (!₂[x, y, z] - !₂[u, v, w]).ofLp 2 ^ 2)))) = coul a x y z b u v w
  simp [coul, boys0_eq, dsq, cpi]

def rf (g : ℕ) : Space ≃ₗᵢ[ℝ] Space := LinearIsometry.toLinearIsometryEquiv
  { toFun := fun r => !₂[chi 1 g * r 0, chi 2 g * r 1, r 2]
    map_add' := fun r s => by ext k; /-> k : Fin 3  ⊢ !₂[chi 1 g * (r + s).ofLp 0, chi 2 g * (r + s).ofLp 1, (r + s).ofLp 2].ofLp k = (!₂[chi 1 g * r.ofLp 0, chi 2 g * r.ofLp 1, r.ofLp 2] + !₂[chi 1 g * s.ofLp 0, chi 2 g * s.ofLp 1, s.ofLp 2]).ofLp k -/ fin_cases k <;> simp [mul_add]
    map_smul' := fun r s => by ext k; /-> k : Fin 3  ⊢ !₂[chi 1 g * (r • s).ofLp 0, chi 2 g * (r • s).ofLp 1, (r • s).ofLp 2].ofLp k = ((RingHom.id ℝ) r • !₂[chi 1 g * s.ofLp 0, chi 2 g * s.ofLp 1, s.ofLp 2]).ofLp k -/ fin_cases k <;> simp [mul_left_comm]
    norm_map' := fun r => by simp [EuclideanSpace.norm_eq, Fin.sum_univ_three, mul_pow, chi_sq] } rfl
theorem rf_apply (g r) : rf g r = !₂[chi 1 g * r 0, chi 2 g * r 1, r 2] := rfl
theorem rf_rf (g k r) : rf g (rf k r) = rf (x4 g k) r := by simp [rf_apply, chi_x4', mul_assoc]
theorem dsq_rf (g r) : dsq (rf g r 0) (rf g r 1) (rf g r 2) x y z = dsq (r 0) (r 1) (r 2) (chi 1 g * x) (chi 2 g * y) z := by
  rcases chi_pm 1 g with h | h <;> rcases chi_pm 2 g with k | k <;> simp [rf_apply, dsq, h, k] <;> ring
theorem gs_rf (g r) : gs a x y z (rf g r) = gs a (chi 1 g * x) (chi 2 g * y) z r := by simp only [gs, dsq_rf]
theorem lg_rf (g r) : lg a x y z (rf g r) = lg a (chi 1 g * x) (chi 2 g * y) z r := by simp only [lg, gs_rf, dsq_rf]
theorem int_rf (g) (F : Space → ℝ) : ∫ r, F (rf g r) = ∫ r, F r := MeasureTheory.integral_comp (rf g) F

/-- The selection rule. -/
theorem select {h k : ℕ} (hh : h < 4) (hk : k < 4) {F : ℕ → ℕ → ℝ} (e : ∀ g g', F g g' = F 0 (x4 g' g)) :
    Σ g ≺ 4, Σ g' ≺ 4, chi h g * F g g' * chi k g' = if h = k then 4 * Σ g ≺ 4, chi h g * F 0 g else 0 := by
  rw [sc fun g _ => sc fun g' _ => by rw [e]]
  --> ⊢ ∑ i ∈ range 4, ∑ i_1 ∈ range 4, chi h i * F 0 (x4 i_1 i) * chi k i_1 = …
  simp only [sum_range_succ, sum_range_zero, x4, Nat.reduceAdd, Nat.reduceDiv, Nat.reduceMod, Nat.reduceMul]
  interval_cases h <;> interval_cases k <;> simp [chi] <;> ring
def Eqv (u : ℕ → Fn) : Prop := ∀ g r, u g r = u 0 (rf g r)
theorem Eqv.sh {u} (h : Eqv u) (g k r) : u g (rf k r) = u (x4 g k) r := by rw [h g, rf_rf, ← h]
theorem x4_self (g) : x4 g g = 0 := by unfold x4; omega
def sy (h : ℕ) (u : ℕ → Fn) : Fn := Σ g ≺ 4, chi h g • u g
theorem ip_sy {h k : ℕ} (hh : h < 4) (hk : k < 4) {u w} (eu : Eqv u) (ew : Eqv w) (hu : ∀ g, Rapid (u g)) (hw : ∀ g, Rapid (w g)) :
    ip (sy h u) (sy k w) = if h = k then 4 * Σ g ≺ 4, chi h g * ∫ r, u 0 r * w g r else 0 := by
  rw [← select hh hk (F := fun g g' => ∫ r, u g r * w g' r) fun g g' => by rw [← int_rf g]; /-> g g' : ℕ  ⊢ ∫ (r : Space), u g ((rf g) r) * w g' ((rf g) r) = ∫ (r : Space), u 0 r * w (x4 g' g) r -/ simp only [eu.sh, ew.sh, x4_self]]
  --> ⊢ (ip (sy h u)) (sy k w) = ∑ g ∈ range 4, ∑ g' ∈ range 4, (chi h g * ∫ (r : Space), u g r * w g' r) * chi k g'
  unfold sy; lin; simp only [ip_eq (hu _) (hw _)]; /-> ⊢ ∑ x ∈ range 4, chi k x * ∑ x_1 ∈ range 4, chi h x_1 * ∫ (x_2 : Space), u x_1 x_2 * w x x_2 = … -/ sums
end S
end
end

-- Module Nuc
section
noncomputable section
namespace S
open Finset Numerics QM
def NP (a : ℕ) : Space := !₂[NX a 0, NX a 1, NX a 2]
theorem nuclei_eq : nuclei = nucleiOf 6 NZ NX := rfl
theorem Enn_eq : nuclearRepulsion nuclei = Enn := by rw [nuclei_eq, nuclearRepulsion_nucleiOf]; rfl
end S
end
end

-- Module Pot
def Pot.Facts : Prop :=
  (∀ «i» : ℕ, «i» < (Numerics.«nq») → (((Numerics.«qA» «i») < (6 : ℕ)) ∧ (((0 : ℝ) ≤ (Numerics.«qq» «i»)) ∧ ((0 : ℝ) < (Numerics.«qv» «i»))))) ∧
  (∀ «i» : ℕ, «i» < (Numerics.«nV») → (((Numerics.«vA» «i») < (6 : ℕ)) ∧ (((0 : ℝ) ≤ (Numerics.«va» «i»)) ∧ (((Numerics.«va» «i») … (the rest restates the numerics in Lean)
section
noncomputable section
namespace S
open Finset Numerics QM Real
theorem soft_eq (m r : ℝ) : soft m (r ^ 2) = softCoulomb m r := by rw [softCoulomb_eq_boys, soft, boys0_eq]
theorem chain {P : ℝ → Prop} {t : ℕ → ℝ} {n : ℕ} (h : ∀ i < n, ∀ r, t i < r → r ≤ t (i + 1) → P r) (r) (h0 : t 0 < r) (h1 : r ≤ t n) : P r := by
  induction n with
  --> h : ∀ i < 0, ∀ (r : ℝ), t i < r → r ≤ t (i + 1) → P r;  h1 : r ≤ t 0
  | zero => linarith
  --> ih : (∀ i < n, ∀ (r : ℝ), t i < r → r ≤ t (i + 1) → P r) → r ≤ t n → P r
  --> h : ∀ i < n + 1, ∀ (r : ℝ), t i < r → r ≤ t (i + 1) → P r;  h1 : r ≤ t (n + 1)
  | succ n ih => exact (le_or_gt r (t n)).elim (ih fun i hi => h i (by omega)) fun k => h n (by omega) r k h1
theorem rr_pos (i) : 0 < rr i := by unfold rr; /-> ⊢ 0 < 1e-8 * 1.02 ^ i -/ positivity
theorem NZ_pos (a) : 0 < NZ a := by unfold NZ; /-> ⊢ 0 < if a = 0 then 7 else if a = 1 then 14 else 1 -/ split_ifs <;> norm_num
theorem hy_pos (F : Pot.Facts) {a} (ha : a < 6) : 0 < hy a := (mul_pos (NZ_pos a) (rr_pos 0)).trans_le (F.2.2.2.1 a ha).1
def Rad (a : ℕ) (r : ℝ) : Prop := (Σ i ≺ nV, if vA i = a then vc i * exp (-va i * r ^ 2) else 0) + NZ a / r ≤
  eA a + hy a / r ^ 2 + Σ i ≺ nq, if qA i = a then qq i * soft (1 / √(2 + qv i)) (r ^ 2) else 0
theorem rad (F : Pot.Facts) {a} (ha : a < 6) {r} (hr : 0 < r) : Rad a r := by
  have hh := hy_pos F ha
  --> hh : 0 < hy a
  have hz := NZ_pos a
  --> hz : 0 < NZ a
  obtain ⟨f1, f2, -, f3, f4, -⟩ := F
  --> f1 : ∀ i < nq, qA i < 6 ∧ 0 ≤ qq i ∧ 0 < qv i
  --> f2 : ∀ i < nV, vA i < 6 ∧ 0 ≤ va i ∧ (va i = 0 ∨ vc i ≤ 0)
  --> f3 : ∀ a < 6, NZ a * rr 0 ≤ hy a ∧ (∑ i ∈ range nV, if vA i = a then max (vc i) 0 else 0) + NZ a / rr nR ≤ eA a
  --> f4 : ∀ i < nR, ∀ a < 6, rok a 17 (rr i) (rr (i + 1)) = 1
  have cell (l u r : ℝ) (hl : 0 < l) (h1 : l < r) (h2 : r ≤ u) (h : (Σ i ≺ nV, if vA i = a then vc i * exp (-va i * u ^ 2) else 0) + NZ a / l ≤
      eA a + hy a / u ^ 2 + Σ i ≺ nq, if qA i = a then qq i * soft (1 / √(2 + qv i)) (u ^ 2) else 0) : Rad a r := by
    have hr := hl.trans h1
    --> hr : 0 < r
    have hs : r ^ 2 ≤ u ^ 2 := by gcongr
    refine le_trans (add_le_add (sum_le_sum fun i hi => ?_) (by gcongr)) (h.trans (add_le_add (by gcongr) (sum_le_sum fun i hi => ?_))) <;> split_ifs <;> try rfl
    --> i : ℕ;  hi : i ∈ range nV;  h✝ : vA i = a
    --> ⊢ vc i * rexp (-va i * r ^ 2) ≤ vc i * rexp (-va i * u ^ 2)
    · obtain ⟨-, p, q | q⟩ := f2 i (mem_range.1 hi)
      --> p : 0 ≤ va i;  q : va i = 0
      · simp [q]
      --> p : 0 ≤ va i;  q : vc i ≤ 0
      · exact mul_le_mul_of_nonpos_left (exp_le_exp.2 (by nlinarith)) q
    --> i : ℕ;  hi : i ∈ range nq;  h✝ : qA i = a
    --> ⊢ qq i * soft (1 / √(2 + qv i)) (u ^ 2) ≤ qq i * soft (1 / √(2 + qv i)) (r ^ 2)
    · have := (f1 i (mem_range.1 hi)).2.1
      --> this : 0 ≤ qq i
      simp only [soft, boys0_eq]
      --> ⊢ qq i * (2 * (1 / √(2 + qv i)) / √π * boys 0 ((1 / √(2 + qv i)) ^ 2 * u ^ 2)) ≤ qq i * (2 * (1 / √(2 + qv i)) / √π * boys 0 ((1 / √(2 + qv i)) ^ 2 * r ^ 2))
      exact mul_le_mul_of_nonneg_left (mul_le_mul_of_nonneg_left (boys_antitone 0 (by gcongr)) (by positivity)) this
  have go (d) : ∀ l u, 0 < l → rok a d l u = 1 → ∀ r, l < r → r ≤ u → Rad a r := by
    induction d using Nat.strong_induction_on with | _ d ih =>
    --> ih : ∀ m < d, ∀ (l u : ℝ), 0 < l → rok a m l u = 1 → ∀ (r : ℝ), l < r → r ≤ u → Rad a r
    intro l u hl h r h1 h2
    --> hr : 0 < r✝;  l u : ℝ;  hl : 0 < l;  h : rok a d l u = 1;  h1 : l < r;  h2 : r ≤ u
    rw [rok] at h; split_ifs at h with c d0
    --> c : (∑ i ∈ range nV, if vA i = a then vc i * rexp (-va i * u ^ 2) else 0) + NZ a / l ≤ eA a + hy a / u ^ 2 + ∑ i ∈ range nq, if qA i = a then qq i * soft (1 / √(2 + qv i)) (u ^ 2) else 0
    --> h : 1 = 1
    · exact cell l u r hl h1 h2 c
    --> c : ¬(∑ i ∈ range nV, if vA i = a then vc i * rexp (-va i * u ^ 2) else 0) + NZ a / l ≤ eA a + hy a / u ^ 2 + ∑ i ∈ range nq, if qA i = a then qq i * soft (1 / √(2 + qv i)) (u ^ 2) else 0
    --> d0 : ¬d = 0;  h : rok a (d - 1) l ((l + u) / 2) * rok a (d - 1) ((l + u) / 2) u = 1
    · rw [mul_eq_one] at h
      --> h : rok a (d - 1) l ((l + u) / 2) = 1 ∧ rok a (d - 1) ((l + u) / 2) u = 1
      exact (le_or_gt r ((l + u) / 2)).elim (ih _ (by omega) _ _ hl h.1 r h1) fun k => ih _ (by omega) _ _ (by linarith) h.2 r k h2
  have b1 : (Σ i ≺ nV, if vA i = a then vc i * exp (-va i * r ^ 2) else 0) ≤ Σ i ≺ nV, if vA i = a then max (vc i) 0 else 0 := sum_le_sum fun i hi => by
    --> i : ℕ;  hi : i ∈ range nV
    --> ⊢ (if vA i = a then vc i * rexp (-va i * r ^ 2) else 0) ≤ if vA i = a then max (vc i) 0 else 0
    split_ifs <;> try rfl
    --> h✝ : vA i = a  ⊢ vc i * rexp (-va i * r ^ 2) ≤ max (vc i) 0
    obtain ⟨-, p, q | q⟩ := f2 i (mem_range.1 hi)
    --> p : 0 ≤ va i;  q : va i = 0
    · simp [q]
    --> p : 0 ≤ va i;  q : vc i ≤ 0
    · exact le_max_of_le_right (mul_nonpos_of_nonpos_of_nonneg q (exp_pos _).le)
  have b2 : 0 ≤ Σ i ≺ nq, if qA i = a then qq i * soft (1 / √(2 + qv i)) (r ^ 2) else 0 := sum_nonneg fun i hi => by
    --> i : ℕ;  hi : i ∈ range nq  ⊢ 0 ≤ if qA i = a then qq i * soft (1 / √(2 + qv i)) (r ^ 2) else 0
    split_ifs <;> try rfl
    --> h✝ : qA i = a  ⊢ 0 ≤ qq i * soft (1 / √(2 + qv i)) (r ^ 2)
    rw [soft_eq]; /-> ⊢ 0 ≤ qq i * softCoulomb (1 / √(2 + qv i)) r -/ exact mul_nonneg (f1 i (mem_range.1 hi)).2.1 (softCoulomb_nonneg (by positivity) _)
  obtain ⟨g1, g2⟩ := f3 a ha
  --> g1 : NZ a * rr 0 ≤ hy a
  --> g2 : (∑ i ∈ range nV, if vA i = a then max (vc i) 0 else 0) + NZ a / rr nR ≤ eA a
  have := rr_pos nR
  --> this : 0 < rr nR
  rcases le_or_gt r (rr 0) with h0 | h0
  --> h0 : r ≤ rr 0
  · have : NZ a / r ≤ hy a / r ^ 2 := by rw [sq, ← div_div]; gcongr; rw [le_div_iff₀ hr]; /-> ⊢ NZ a * r ≤ hy a -/ nlinarith
    have : 0 ≤ NZ a / rr nR := by positivity
    unfold Rad; /-> ⊢ (∑ i ∈ range nV, if vA i = a then vc i * rexp (-va i * r ^ 2) else 0) + NZ a / r ≤ eA a + hy a / r ^ 2 + ∑ i ∈ range nq, if qA i = a then qq i * soft (1 / √(2 + qv i)) (r ^ 2) else 0 -/ linarith
  --> h0 : rr 0 < r
  rcases le_or_gt r (rr nR) with h1 | h1
  --> h1 : r ≤ rr nR
  · exact chain (fun i hi => go _ _ _ (rr_pos i) (f4 i hi a ha)) r h0 h1
  --> h1 : rr nR < r
  · have : NZ a / r ≤ NZ a / rr nR := by gcongr
    have : 0 ≤ hy a / r ^ 2 := by positivity
    unfold Rad; linarith

def VG (r : Space) : ℝ := Σ i ≺ nV, vc i * gs (va i) (NX (vA i) 0) (NX (vA i) 1) (NX (vA i) 2) r
def v1 (r : Space) : ℝ := VG r - Σ a ≺ 6, hy a * (1 / ‖r - NP a‖ ^ 2)
def vs (r : ℝ) : ℝ := 1 / r - softCoulomb (1 / 2) r + 0.000005
theorem VG_slow (F : Pot.Facts) : Slow VG := Slow.sum _ fun i hi => (gs_slow (F.2.1 i (mem_range.1 hi)).2.1).const_mul _
theorem v1_weight (F : Pot.Facts) : Weight v1 := (VG_slow F).weight.sub (by fun_prop)
theorem vs_weight {N} (i j : Fin N) : Weight fun y : Config N => vs ‖y i - y j‖ :=
  (Weight.sub (by fun_prop) (slow_softCoulomb _ (by fun_prop)).weight).add (.const _)
theorem VG_rf (F : Pot.Facts) (g r) : VG (rf g r) = VG r := by
  have y (a) : NX a 1 = 0 := by simp [NX]
  have f := F.2.2.1
  --> f : ∀ i < nV, vm i < nV ∧ vm (vm i) = i ∧ vc (vm i) = vc i ∧ va (vm i) = va i ∧ vA (vm i) = if vA i < 2 then vA i else vA i + 1 - 2 * (vA i % 2)
  simp only [VG, gs_rf, y, mul_zero]
  --> ⊢ ∑ x ∈ range nV, vc x * gs (va x) (chi 1 g * NX (vA x) 0) 0 (NX (vA x) 2) r = ∑ x ∈ range nV, vc x * gs (va x) (NX (vA x) 0) 0 (NX (vA x) 2) r
  rcases chi_pm 1 g with h | h <;> simp only [h, one_mul]
  --> h : chi 1 g = -1  ⊢ ∑ x ∈ range nV, vc x * gs (va x) (-1 * NX (vA x) 0) 0 (NX (vA x) 2) r = …
  refine sum_nbij' vm vm (fun i hi => mem_range.2 (f i (mem_range.1 hi)).1) (fun i hi => mem_range.2 (f i (mem_range.1 hi)).1)
    (fun i hi => (f i (mem_range.1 hi)).2.1) (fun i hi => (f i (mem_range.1 hi)).2.1) fun i hi => ?_
  --> i : ℕ;  hi : i ∈ range nV
  --> ⊢ vc i * gs (va i) (-1 * NX (vA i) 0) 0 (NX (vA i) 2) r = vc (vm i) * gs (va (vm i)) (NX (vA (vm i)) 0) 0 (NX (vA (vm i)) 2) r
  obtain ⟨-, -, a, b, c⟩ := f i (mem_range.1 hi)
  --> a : vc (vm i) = vc i;  b : va (vm i) = va i
  --> c : vA (vm i) = if vA i < 2 then vA i else vA i + 1 - 2 * (vA i % 2)
  have := (F.2.1 i (mem_range.1 hi)).1
  --> this : vA i < 6
  rw [a, b, c]; /-> ⊢ … = vc i * gs (va i) (NX (if vA i < 2 then vA i else vA i + 1 - 2 * (vA i % 2)) 0) 0 (NX (if vA i < 2 then vA i else vA i + 1 - 2 * (vA i % 2)) 2) r -/ interval_cases vA i <;> simp [NX]
theorem v1_le (F : Pot.Facts) {r : Space} (h : ∀ a, r ≠ NP a) :
    v1 r + Σ a ≺ 6, NZ a / ‖r - NP a‖ ≤ Σ a ≺ 6, eA a + Σ i ≺ nq, qq i * softCoulomb (1 / √(2 + qv i)) ‖r - NP (qA i)‖ := by
  have := sum_le_sum fun a ha => rad F (mem_range.1 ha) (norm_sub_pos_iff.2 (h a))
  --> this : ∑ i ∈ range 6, ((∑ i_1 ∈ range nV, if vA i_1 = i then vc i_1 * rexp (-va i_1 * ‖r - NP i‖ ^ 2) else 0) + NZ i / ‖r - NP i‖) ≤ ∑ i ∈ range 6, (eA i + hy i / ‖r - NP i‖ ^ 2 + ∑ i_1 ∈ range nq, if qA i_1 = i then qq i_1 * soft (1 / √(2 + qv i_1)) (‖r - NP i‖ ^ 2) else 0)
  simp only [sum_add_distrib, sum_comm (s := range 6), sum_ite_eq, mem_range, soft_eq] at this
  --> this : (∑ x ∈ range nV, if vA x < 6 then vc x * rexp (-va x * ‖r - NP (vA x)‖ ^ 2) else 0) + ∑ x ∈ range 6, NZ x / ‖r - NP x‖ ≤ ∑ x ∈ range 6, eA x + ∑ x ∈ range 6, hy x / ‖r - NP x‖ ^ 2 + ∑ x ∈ range nq, if qA x < 6 then qq x * softCoulomb (1 / √(2 + qv x)) ‖r - NP (qA x)‖ else 0
  rw [sc (n := nV) fun i hi => if_pos (F.2.1 i hi).1, sc (n := nq) fun i hi => if_pos (F.1 i hi).1] at this
  --> this : ∑ i ∈ range nV, vc i * rexp (-va i * ‖r - NP (vA i)‖ ^ 2) + ∑ x ∈ range 6, NZ x / ‖r - NP x‖ ≤ … + ∑ i ∈ range nq, qq i * softCoulomb (1 / √(2 + qv i)) ‖r - NP (qA i)‖
  simp only [v1, VG, gs_eq, mul_one_div, NP] at this ⊢; linarith
theorem pot_le (F : Pot.Facts) : ∀ᵐ x : Config 24, Eons + ∑ i, v1 (x i) + ∑ i, ∑ j ∈ Iio i, vs ‖x i - x j‖ ≤ (molecule 24 12 nuclei).potential x := by
  filter_upwards [ae_all_iff.2 fun i : Fin 24 => ae_all_iff.2 fun a => ae_particle (volume.ae_ne (NP a)) i] with x hx
  --> x : Config 24;  hx : ∀ (i : Fin 24) (i_1 : ℕ), x i ≠ NP i_1
  have o := onsager_clouds x (w := fun _ => 2) (by simp) (range nq) qq (fun i => NP (qA i)) fun i hi => (F.1 i (mem_range.1 hi)).2.2
  --> o : ∑ i, (∑ a ∈ range nq, qq a * softCoulomb (1 / √(2 + qv a)) ‖x i - NP (qA a)‖ - 1 / √(2 * π * 2)) - (∑ a ∈ range nq, ∑ b ∈ range nq, qq a * softCoulomb (1 / √(qv a + qv b)) ‖NP (qA a) - NP (qA b)‖ * qq b) / 2 ≤ ∑ i, ∑ j < i, softCoulomb (1 / √(2 + 2)) ‖x i - x j‖
  have s := sum_le_sum fun i (_ : i ∈ univ) => v1_le F (hx i)
  --> s : ∑ i, (v1 (x i) + ∑ a ∈ range 6, NZ a / ‖x i - NP a‖) ≤ ∑ i, (∑ a ∈ range 6, eA a + ∑ i_1 ∈ range nq, qq i_1 * softCoulomb (1 / √(2 + qv i_1)) ‖x i - NP (qA i_1)‖)
  have e : √(2 + 2 : ℝ) = 2 := by rw [sqrt_eq_iff_mul_self_eq] <;> norm_num
  have d (a b) : dsq (NX a 0) (NX a 1) (NX a 2) (NX b 0) (NX b 1) (NX b 2) = ‖NP a - NP b‖ ^ 2 := by rw [nsq]; /-> ⊢ … = dsq ((NP a).ofLp 0) ((NP a).ofLp 1) ((NP a).ofLp 2) ((NP b).ofLp 0) ((NP b).ofLp 1) ((NP b).ofLp 2) -/ rfl
  have c : ∑ i : Fin 24, ∑ j ∈ Iio i, (0.000005 : ℝ) = 276 * 0.000005 := by
    simp only [sum_const, Fin.card_Iio, ← sum_smul]; rw [show ∑ i : Fin 24, i.1 = 276 by decide]; /-> ⊢ 276 • 5e-6 = 276 * 5e-6 -/ simp
  have p : (molecule 24 12 nuclei).potential x = ∑ i, (∑ j ∈ Iio i, 1 / ‖x i - x j‖ - Σ a ≺ 6, NZ a / ‖x i - NP a‖) + Enn := by
    simp only [molecule, Enn_eq, coulomb]; /-> ⊢ ∑ i, (∑ j < i, 1 / ‖x i - x j‖ - (List.map (fun n => n.1 / ‖x i - n.2‖) nuclei).sum) + Enn = … -/ simp only [nuclei_eq, sum_nucleiOf, NP]
  simp only [p, Eons, d, soft_eq, e, vs, sum_add_distrib, sum_sub_distrib, c] at o s ⊢
  --> o : ∑ x_1, ∑ a ∈ range nq, qq a * softCoulomb (1 / √(2 + qv a)) ‖x x_1 - NP (qA a)‖ - ∑ x, 1 / √(2 * π * 2) - … ≤ ∑ x_1, ∑ x_2 < x_1, softCoulomb (1 / 2) ‖x x_1 - x x_2‖
  --> s : ∑ x_1, v1 (x x_1) + ∑ x_1, ∑ a ∈ range 6, NZ a / ‖x x_1 - NP a‖ ≤ ∑ x, ∑ a ∈ range 6, eA a + ∑ x_1, ∑ i ∈ range nq, qq i * softCoulomb (1 / √(2 + qv i)) ‖x x_1 - NP (qA i)‖
  --> ⊢ Enn - 24 * (1 / √(2 * π * 2) + ∑ a ∈ range 6, eA a) - 276 * 5e-6 - (∑ x ∈ range nq, ∑ x_1 ∈ range nq, qq x * softCoulomb (1 / √(qv x + qv x_1)) ‖NP (qA x) - NP (qA x_1)‖ * qq x_1) / 2 + ∑ i, v1 (x i) + (∑ x_1, ∑ x_2 < x_1, 1 / ‖x x_1 - x x_2‖ - ∑ x_1, ∑ x_2 < x_1, softCoulomb (1 / 2) ‖x x_1 - x x_2‖ + 276 * 5e-6) ≤ ∑ x_1, ∑ j < x_1, 1 / ‖x x_1 - x j‖ - ∑ x_1, ∑ a ∈ range 6, NZ a / ‖x x_1 - NP a‖ + Enn
  simp only [sum_const, card_univ, Fintype.card_fin, nsmul_eq_mul, Nat.cast_ofNat] at o s
  --> o : … - 24 * (1 / √(2 * π * 2)) - … ≤ …;  s : … ≤ 24 * ∑ a ∈ range 6, eA a + …
  linarith
theorem energy_ge (F : Pot.Facts) {ψ : Config 24 → ℝ} (hψ : Test ψ) (hn : ∫ x, ψ x ^ 2 = 1) :
    Eons + ∑ i, ((∫ x, gradSqOf i ψ x) / 2 + ∫ x, v1 (x i) * ψ x ^ 2) + ∑ i, ∑ j ∈ Iio i, ∫ x, vs ‖x i - x j‖ * ψ x ^ 2 ≤ (molecule 24 12 nuclei).energy ψ := by
  have hw := (regular_molecule 24 12 nuclei).weight
  --> hw : Weight (molecule 24 12 nuclei).potential
  have I {V : Config 24 → ℝ} (h : Weight V) : Integrable fun x => V x * ψ x ^ 2 := by fun_prop
  have w := v1_weight F
  --> w : Weight v1
  have w1 (i : Fin 24) : Weight fun x : Config 24 => v1 (x i) := by fun_prop
  have w2 (i : Fin 24) : Weight fun x : Config 24 => ∑ j ∈ Iio i, vs ‖x i - x j‖ := Weight.sum _ fun j _ => vs_weight i j
  have w3 := Weight.sum univ fun i _ => w1 i
  --> w3 : Weight fun x => ∑ i, v1 (x i)
  have w4 := Weight.sum univ fun i _ => w2 i
  --> w4 : Weight fun x => ∑ i, ∑ j < i, vs ‖x i - x j‖
  have := integral_mono_ae (I (((Weight.const Eons).add w3).add w4)) (I hw) ((pot_le F).mono fun x h => mul_le_mul_of_nonneg_right h (sq_nonneg _))
  --> this : ∫ (x : Config 24), (Eons + ∑ i, v1 (x i) + ∑ i, ∑ j < i, vs ‖x i - x j‖) * ψ x ^ 2 ≤ ∫ (x : Config 24), (molecule 24 12 nuclei).potential x * ψ x ^ 2
  simp only [add_mul] at this
  --> this : ∫ (x : Config 24), Eons * ψ x ^ 2 + (∑ i, v1 (x i)) * ψ x ^ 2 + (∑ i, ∑ j < i, vs ‖x i - x j‖) * ψ x ^ 2 ≤ …
  rw [integral_add (by exact (I (.const _)).add (I w3)) (I w4), integral_add (I (.const _)) (I w3), integral_const_mul, hn] at this
  --> this : (Eons * 1 + ∫ (a : Config 24), (∑ i, v1 (a i)) * ψ a ^ 2) + ∫ (a : Config 24), (∑ i, ∑ j < i, vs ‖a i - a j‖) * ψ a ^ 2 ≤ …
  simp only [sum_mul univ] at this
  --> this : (Eons * 1 + ∫ (a : Config 24), ∑ i, v1 (a i) * ψ a ^ 2) + ∫ (a : Config 24), ∑ i, (∑ j < i, vs ‖a i - a j‖) * ψ a ^ 2 ≤ …
  rw [integral_finsetSum _ fun i _ => I (w1 i), integral_finsetSum _ fun i _ => I (w2 i)] at this
  --> this : (Eons * 1 + ∑ i, ∫ (a : Config 24), v1 (a i) * ψ a ^ 2) + ∑ i, ∫ (a : Config 24), (∑ j < i, vs ‖a i - a j‖) * ψ a ^ 2 ≤ …
  simp only [sum_mul, fun i => integral_finsetSum (Iio i) fun j _ => I (vs_weight i j)] at this
  --> this : … + ∑ x, ∑ i < x, ∫ (a : Config 24), vs ‖a x - a i‖ * ψ a ^ 2 ≤ …
  rw [energy_eq hw hψ.trial, sum_add_distrib]
  --> ⊢ Eons + (∑ x, (∫ (x_1 : Config 24), gradSqOf x ψ x_1) / 2 + ∑ x, ∫ (x_1 : Config 24), v1 (x_1 x) * ψ x_1 ^ 2) + … ≤ ∑ i, (∫ (x : Config 24), gradSqOf i ψ x) / (2 * (molecule 24 12 nuclei).mass i) + ∫ (x : Fin 24 → Space), (molecule 24 12 nuclei).potential x * ψ x ^ 2
  simp only [show ∀ i, (molecule 24 12 nuclei).mass i = 1 from fun _ => rfl, mul_one]; /-> ⊢ … ≤ ∑ x, (∫ (x_1 : Config 24), gradSqOf x ψ x_1) / 2 + … -/ linarith
end S
end
end

-- Module Ker
def Ker.Facts : Prop :=
  (∀ «i» : ℕ, «i» < (900 : ℕ) → ((Numerics.«kok» (18 : ℕ) ((Nat.cast «i» : ℝ) / (100 : ℝ)) ((Nat.cast («i» + (1 : ℕ)) : ℝ) / (100 : ℝ))) = (1 : ℕ))) ∧
  (((Numerics.«ka» (0 : ℕ)) ≤ (0 : ℝ)) ∧ (∀ «t» : ℕ, «t» < (Numerics.«nK») → ((Numerics.«ka» (0 : ℕ)) ≤ (Numerics.«ka» «t»)))) ∧
  ((200000 : ℝ) ≤ ((Real.exp ((-(Numerics.«ka» (0 : ℕ))) * (81 : ℝ))) * (∑ «t» ∈ Finset.range (Numerics.«nK»), ((if («t» = (0 : ℕ)) then (Numerics.«kc» «t») else (min (Numerics.«kc» «t») (0 : ℝ))) * (Real.exp (((Numerics.«ka» (0 : ℕ)) - (Numerics.«ka» «t»)) * (81 : ℝ))))))) ∧
  True
section
noncomputable section
namespace S
open Finset Numerics QM Real
def rs (r : ℝ) : ℝ := Σ t ≺ nK, kc t * exp (-ka t * r ^ 2)
theorem vs_ge {r} (h : 0 < r) : 0.000005 ≤ vs r := by have := softCoulomb_le (1 / 2) h; unfold vs; /-> this : softCoulomb (1 / 2) r ≤ 1 / r  ⊢ 5e-6 ≤ 1 / r - softCoulomb (1 / 2) r + 5e-6 -/ linarith
theorem vs_anti {r u} (h : 0 < r) (k : r ≤ u) : vs u ≤ vs r := by
  unfold vs; rw [add_le_add_iff_right]
  --> ⊢ 1 / u - softCoulomb (1 / 2) u ≤ 1 / r - softCoulomb (1 / 2) r
  refine le_of_tendsto_of_tendsto ((tendsto_softCoulomb (h.trans_le k)).sub_const _) ((tendsto_softCoulomb h).sub_const _) ?_
  --> ⊢ (fun x => softCoulomb x u - softCoulomb (1 / 2) u) ≤ᶠ[Filter.atTop] fun x => softCoulomb x r - softCoulomb (1 / 2) r
  filter_upwards [Filter.eventually_ge_atTop (1 / 2)] with m hm
  --> m : ℝ;  hm : 1 / 2 ≤ m
  --> ⊢ softCoulomb m u - softCoulomb (1 / 2) u ≤ softCoulomb m r - softCoulomb (1 / 2) r
  have := monotone_of_hasDerivAt_nonneg (fun m => (Kernel.hasDerivAt_soft m r).fun_sub (Kernel.hasDerivAt_soft m u)) (fun m => by
    --> hm : 1 / 2 ≤ m✝  ⊢ 0 m ≤ (fun m => 2 / √π * rexp (-m ^ 2 * r ^ 2) - 2 / √π * rexp (-m ^ 2 * u ^ 2)) m
    simp only [Pi.zero_apply, sub_nonneg, neg_mul]; gcongr) hm
  --> this : (fun i => softCoulomb i r - softCoulomb i u) (1 / 2) ≤ (fun i => softCoulomb i r - softCoulomb i u) m
  simp only at this; /-> this : softCoulomb (1 / 2) r - softCoulomb (1 / 2) u ≤ softCoulomb m r - softCoulomb m u -/ linarith
theorem vs_rs (F : Ker.Facts) {r} (hr : 0 < r) : 1 ≤ vs r * rs r := by
  obtain ⟨f1, ⟨f2, f3⟩, f4, -⟩ := F
  --> f1 : ∀ i < 900, kok 18 (↑i / 100) (↑(i + 1) / 100) = 1;  f2 : ka 0 ≤ 0;  f3 : ∀ t < nK, ka 0 ≤ ka t
  --> f4 : 200000 ≤ rexp (-ka 0 * 81) * ∑ t ∈ range nK, (if t = 0 then kc t else min (kc t) 0) * rexp ((ka 0 - ka t) * 81)
  have go (d) : ∀ l u, 0 ≤ l → kok d l u = 1 → ∀ r, l < r → r ≤ u → 1 ≤ vs r * rs r := by
    induction d using Nat.strong_induction_on with | _ d ih =>
    --> ih : ∀ m < d, ∀ (l u : ℝ), 0 ≤ l → kok m l u = 1 → ∀ (r : ℝ), l < r → r ≤ u → 1 ≤ vs r * rs r
    intro l u hl h r h1 h2
    --> hr : 0 < r✝;  l u : ℝ;  hl : 0 ≤ l;  h : kok d l u = 1;  h1 : l < r;  h2 : r ≤ u
    rw [kok] at h; split_ifs at h with c d0
    --> c : 1 ≤ (1 / u - soft (1 / 2) (u ^ 2) + 5e-6) * ∑ t ∈ range nK, min (kc t * rexp (-ka t * l ^ 2)) (kc t * rexp (-ka t * u ^ 2))
    --> h : 1 = 1
    · have hr := hl.trans_lt h1
      --> hr : 0 < r
      rw [soft_eq, ← vs] at c
      --> c : 1 ≤ vs u * ∑ t ∈ range nK, min (kc t * rexp (-ka t * l ^ 2)) (kc t * rexp (-ka t * u ^ 2))
      have p := vs_ge (hr.trans_le h2)
      --> p : 5e-6 ≤ vs u
      have q := vs_anti hr h2
      --> q : vs u ≤ vs r
      refine c.trans (mul_le_mul q (sum_le_sum fun t _ => ?_) (by nlinarith) (by linarith))
      --> t : ℕ;  x✝ : t ∈ range nK
      --> ⊢ min (kc t * rexp (-ka t * l ^ 2)) (kc t * rexp (-ka t * u ^ 2)) ≤ kc t * rexp (-ka t * r ^ 2)
      have s1 : l ^ 2 ≤ r ^ 2 := by gcongr
      have s2 : r ^ 2 ≤ u ^ 2 := by gcongr
      clear c f4
      rcases le_total 0 (kc t) with a | a <;> rcases le_total 0 (ka t) with b | b
      --> a : 0 ≤ kc t;  b : 0 ≤ ka t
      · exact min_le_of_right_le (mul_le_mul_of_nonneg_left (exp_le_exp.2 (by nlinarith)) a)
      --> a : 0 ≤ kc t;  b : ka t ≤ 0
      · exact min_le_of_left_le (mul_le_mul_of_nonneg_left (exp_le_exp.2 (by nlinarith)) a)
      --> a : kc t ≤ 0;  b : 0 ≤ ka t
      · exact min_le_of_left_le (mul_le_mul_of_nonpos_left (exp_le_exp.2 (by nlinarith)) a)
      --> a : kc t ≤ 0;  b : ka t ≤ 0
      · exact min_le_of_right_le (mul_le_mul_of_nonpos_left (exp_le_exp.2 (by nlinarith)) a)
    --> c : ¬1 ≤ (1 / u - soft (1 / 2) (u ^ 2) + 5e-6) * ∑ t ∈ range nK, min (kc t * rexp (-ka t * l ^ 2)) (kc t * rexp (-ka t * u ^ 2))
    --> d0 : ¬d = 0;  h : kok (d - 1) l ((l + u) / 2) * kok (d - 1) ((l + u) / 2) u = 1
    · rw [mul_eq_one] at h
      --> h : kok (d - 1) l ((l + u) / 2) = 1 ∧ kok (d - 1) ((l + u) / 2) u = 1
      exact (le_or_gt r ((l + u) / 2)).elim (ih _ (by omega) _ _ hl h.1 r h1) fun k => ih _ (by omega) _ _ (by linarith) h.2 r k h2
  rcases le_or_gt r 9 with h | h
  --> h : r ≤ 9
  · exact chain (P := fun r => 1 ≤ vs r * rs r) (t := fun i => (i : ℝ) / 100) (fun i hi => go _ _ _ (by positivity) (f1 i hi)) r (by simpa) (by norm_num; /-> ⊢ r ≤ 9 -/ exact h)
  --> h : 9 < r
  have s : 81 ≤ r ^ 2 := by clear f4; nlinarith
  have : 200000 ≤ rs r := by
    have e : rs r = exp (-ka 0 * r ^ 2) * Σ t ≺ nK, kc t * exp ((ka 0 - ka t) * r ^ 2) := by
      rw [mul_sum]; refine sc' fun t => ?_; rw [mul_left_comm, ← exp_add]; congr 2; /-> t : ℕ  ⊢ -ka t * r ^ 2 = -ka 0 * r ^ 2 + (ka 0 - ka t) * r ^ 2 -/ ring
    rw [e]
    --> ⊢ 200000 ≤ rexp (-ka 0 * r ^ 2) * ∑ t ∈ range nK, kc t * rexp ((ka 0 - ka t) * r ^ 2)
    refine f4.trans (mul_le_mul (exp_le_exp.2 (mul_le_mul_of_nonneg_left s (by linarith))) (sum_le_sum fun t ht => ?_) (nonneg_of_mul_nonneg_right (le_trans (by norm_num) f4) (exp_pos _)) (exp_pos _).le)
    --> t : ℕ;  ht : t ∈ range nK
    --> ⊢ (if t = 0 then kc t else min (kc t) 0) * rexp ((ka 0 - ka t) * 81) ≤ kc t * rexp ((ka 0 - ka t) * r ^ 2)
    split_ifs with h0
    --> h0 : t = 0  ⊢ kc t * rexp ((ka 0 - ka t) * 81) ≤ kc t * rexp ((ka 0 - ka t) * r ^ 2)
    · simp [h0]
    --> h0 : ¬t = 0  ⊢ min (kc t) 0 * rexp ((ka 0 - ka t) * 81) ≤ kc t * rexp ((ka 0 - ka t) * r ^ 2)
    · exact (mul_le_mul_of_nonpos_left (exp_le_exp.2 (mul_le_mul_of_nonpos_left s (sub_nonpos.2 (f3 t (mem_range.1 ht))))) (min_le_right _ _)).trans (mul_le_mul_of_nonneg_right (min_le_left _ _) (exp_pos _).le)
  have := vs_ge hr
  --> this : 5e-6 ≤ vs r
  clear f4; nlinarith

theorem geminal {p q a : ℝ} (x y z u v w : ℝ) (hp : 0 < p) (hq : 0 < q) (hp' : 0 < p + 2 * a) (hq' : 0 < q + 2 * a) :
    ∫ r : Config 2, gs p x y z (r 0) * (gs q u v w (r 1) * exp (-a * ‖r 0 - r 1‖ ^ 2)) = π ^ 3 * gterm (p * q) (p + q) (-(p * q) * dsq x y z u v w) a := by
  have G {a b : ℝ} (x y z u v w : ℝ) (h : 0 < a + b) : (Integrable fun r => gs a x y z r * gs b u v w r) ∧ ∫ r, gs a x y z r * gs b u v w r = ovl a x y z b u v w := by
    simp only [gs_mul h, integral_const_mul]
    --> ⊢ Integrable (fun r => pK a x y z b u v w * gs (a + b) (pM a x b u) (pM a y b v) (pM a z b w) r) volume ∧ pK a x y z b u v w * ∫ (a_1 : Space), gs (a + b) (pM a x b u) (pM a y b v) (pM a z b w) a_1 = ovl a x y z b u v w
    refine ⟨(gs_trial h).rapid.integrable.const_mul _, ?_⟩
    --> ⊢ pK a x y z b u v w * ∫ (a_1 : Space), gs (a + b) (pM a x b u) (pM a y b v) (pM a z b w) a_1 = ovl a x y z b u v w
    have e (x y z) : ∫ r, gs (a + b) x y z r = √(π / (a + b)) ^ 3 := by
      have := int_gg (x := x) (y := y) (z := z) (u := 0) (v := 0) (w := 0) h le_rfl
      --> this : ∫ (r : Space), gs (a + b) x y z r * gs 0 0 0 0 r = ovl (a + b) x y z 0 0 0 0
      simpa [gs, ovl, pK, cpi] using this
    rw [e, ovl, mul_comm, cpi]
  have h1 : 0 < q + a := by linarith
  have h3 : 0 < p * q + a * (p + q) := by nlinarith
  have e2 : p + q * a / (q + a) = (p * q + a * (p + q)) / (q + a) := by field_simp; /-> ⊢ p * (q + a) + q * a = p * q + a * (p + q) -/ ring
  have h2 : 0 < p + q * a / (q + a) := e2 ▸ div_pos h3 h1
  have e (r s : Space) : exp (-a * ‖r - s‖ ^ 2) = gs a (r 0) (r 1) (r 2) s := by rw [norm_sub_rev, nsq]; /-> ⊢ rexp (-a * dsq (s.ofLp 0) (s.ofLp 1) (s.ofLp 2) (r.ofLp 0) (r.ofLp 1) (r.ofLp 2)) = … -/ rfl
  have i (r : Space) : ∫ s, gs p x y z r * (gs q u v w s * exp (-a * ‖r - s‖ ^ 2)) = √(π / (q + a)) ^ 3 * (gs p x y z r * gs (q * a / (q + a)) u v w r) := by
    simp only [e]; rw [integral_const_mul, (G _ _ _ _ _ _ h1).2, ovl, pK, dsq_comm, mul_left_comm]; /-> ⊢ √(cpi / (q + a)) ^ 3 * (gs p x y z r * rexp (-(q * a / (q + a)) * dsq (r.ofLp 0) (r.ofLp 1) (r.ofLp 2) u v w)) = … -/ rfl
  have := (volume_preserving_finTwoArrow Space).integral_comp' fun r => gs p x y z r.1 * (gs q u v w r.2 * exp (-a * ‖r.1 - r.2‖ ^ 2))
  --> this : ∫ (x_1 : Fin 2 → Space), gs p x y z (MeasurableEquiv.finTwoArrow x_1).1 * (gs q u v w (MeasurableEquiv.finTwoArrow x_1).2 * rexp (-a * ‖(MeasurableEquiv.finTwoArrow x_1).1 - (MeasurableEquiv.finTwoArrow x_1).2‖ ^ 2)) = ∫ (y_1 : Space × Space), gs p x y z y_1.1 * (gs q u v w y_1.2 * rexp (-a * ‖y_1.1 - y_1.2‖ ^ 2))
  refine this.trans ?_
  --> ⊢ ∫ (y_1 : Space × Space), gs p x y z y_1.1 * (gs q u v w y_1.2 * rexp (-a * ‖y_1.1 - y_1.2‖ ^ 2)) = …
  rw [Measure.volume_eq_prod, integral_prod]
  --> ⊢ ∫ (x_1 : Space) (y_1 : Space), gs p x y z (x_1, y_1).1 * (gs q u v w (x_1, y_1).2 * rexp (-a * ‖(x_1, y_1).1 - (x_1, y_1).2‖ ^ 2)) = …
  · simp only [i]; rw [integral_const_mul, (G _ _ _ _ _ _ h2).2]
    --> ⊢ √(π / (q + a)) ^ 3 * ovl p x y z (q * a / (q + a)) u v w = …
    simp only [ovl, pK, gterm, e2, cpi]
    --> ⊢ √(π / (q + a)) ^ 3 * (√(π / ((p * q + a * (p + q)) / (q + a))) ^ 3 * rexp (-(p * (q * a / (q + a)) / ((p * q + a * (p + q)) / (q + a))) * dsq x y z u v w)) = π ^ 3 * (rexp (a * (-(p * q) * dsq x y z u v w) / (p * q + a * (p + q))) / ((p * q + a * (p + q)) * √(p * q + a * (p + q))))
    generalize p * q + a * (p + q) = E at h3
    --> E : ℝ;  h3 : 0 < E
    --> ⊢ √(π / (q + a)) ^ 3 * (√(π / (E / (q + a))) ^ 3 * rexp (-(p * (q * a / (q + a)) / (E / (q + a))) * dsq x y z u v w)) = π ^ 3 * (rexp (a * (-(p * q) * dsq x y z u v w) / E) / (E * √E))
    rw [← mul_assoc, ← mul_pow, ← sqrt_mul (by positivity), show π / (q + a) * (π / (E / (q + a))) = π ^ 2 / E by field_simp, sqrt_div (by positivity), sqrt_sq pi_pos.le, div_pow, pow_succ √E, sq_sqrt h3.le, div_mul_eq_mul_div, mul_div_assoc]
    --> ⊢ π ^ 3 * (… / (E * √E)) = …
    congr 3; /-> ⊢ -(p * (q * a / (q + a)) / (E / (q + a))) * dsq x y z u v w = a * (-(p * q) * dsq x y z u v w) / E -/ field_simp
  --> ⊢ Integrable (fun y_1 => …) (volume.prod volume)
  · refine (integrable_prod_iff (Continuous.aestronglyMeasurable (by fun_prop))).2 ⟨.of_forall fun r => ?_, ?_⟩
    --> r : Space
    --> ⊢ Integrable (fun y_1 => gs p x y z (r, y_1).1 * (gs q u v w (r, y_1).2 * rexp (-a * ‖(r, y_1).1 - (r, y_1).2‖ ^ 2))) volume
    · simp only [e]; /-> ⊢ Integrable (fun y_1 => gs p x y z r * (gs q u v w y_1 * gs a (r.ofLp 0) (r.ofLp 1) (r.ofLp 2) y_1)) volume -/ exact (G _ _ _ _ _ _ h1).1.const_mul _
    --> ⊢ Integrable (fun x_1 => ∫ (y_1 : Space), ‖gs p x y z (x_1, y_1).1 * (gs q u v w (x_1, y_1).2 * rexp (-a * ‖(x_1, y_1).1 - (x_1, y_1).2‖ ^ 2))‖) volume
    · simp only [norm_mul, norm_of_nonneg (gs_pos _).le, norm_of_nonneg (exp_pos _).le, i]
      --> ⊢ Integrable (fun x_1 => √(π / (q + a)) ^ 3 * (gs p x y z x_1 * gs (q * a / (q + a)) u v w x_1)) volume
      exact (G _ _ _ _ _ _ h2).1.const_mul _
theorem int_rs (F : Ker.Facts) {p q : ℝ} (x y z u v w : ℝ) (hp : 0 < p + 2 * ka 0) (hq : 0 < q + 2 * ka 0) :
    (Integrable fun r : Config 2 => gs p x y z (r 0) * gs q u v w (r 1) * rs ‖r 0 - r 1‖) ∧
    ∫ r : Config 2, gs p x y z (r 0) * gs q u v w (r 1) * rs ‖r 0 - r 1‖ = gsum (p * q) (p + q) (-(p * q) * dsq x y z u v w) := by
  obtain ⟨-, ⟨f2, f3⟩, -⟩ := F
  --> f2 : ka 0 ≤ 0;  f3 : ∀ t < nK, ka 0 ≤ ka t
  have p0 : 0 < p := by linarith
  have q0 : 0 < q := by linarith
  have g (t) (ht : t < nK) := geminal (a := ka t) x y z u v w p0 q0 (by linarith [f3 t ht]) (by linarith [f3 t ht])
  --> g : ∀ t < nK, ∫ (r : Config 2), gs p x y z (r 0) * (gs q u v w (r 1) * rexp (-ka t * ‖r 0 - r 1‖ ^ 2)) = π ^ 3 * gterm (p * q) (p + q) (-(p * q) * dsq x y z u v w) (ka t)
  have I (t) (ht : t ∈ range nK) := (Integrable.of_integral_ne_zero ((g t (mem_range.1 ht)).trans_ne (by
    --> t : ℕ;  ht : t ∈ range nK  ⊢ π ^ 3 * gterm (p * q) (p + q) (-(p * q) * dsq x y z u v w) (ka t) ≠ 0
    have := f3 t (mem_range.1 ht)
    --> this : ka 0 ≤ ka t
    have : 0 < p * q + ka t * (p + q) := by clear g; nlinarith
    simp only [gterm]; positivity))).const_mul (kc t)
  --> I : ∀ t ∈ range nK, Integrable (fun x_1 => kc t * (gs p x y z (x_1 0) * (gs q u v w (x_1 1) * rexp (-ka t * ‖x_1 0 - x_1 1‖ ^ 2)))) volume
  have e (r : Config 2) : gs p x y z (r 0) * gs q u v w (r 1) * rs ‖r 0 - r 1‖ = Σ t ≺ nK, kc t * (gs p x y z (r 0) * (gs q u v w (r 1) * exp (-ka t * ‖r 0 - r 1‖ ^ 2))) := by unfold rs; /-> ⊢ gs p x y z (r 0) * gs q u v w (r 1) * ∑ t ∈ range nK, kc t * rexp (-ka t * ‖r 0 - r 1‖ ^ 2) = … -/ sums
  simp only [e]; refine ⟨integrable_finsetSum _ I, ?_⟩
  --> ⊢ ∫ (r : Config 2), ∑ t ∈ range nK, kc t * (gs p x y z (r 0) * (gs q u v w (r 1) * rexp (-ka t * ‖r 0 - r 1‖ ^ 2))) = …
  rw [integral_finsetSum _ I, gsum, mul_sum]
  --> ⊢ ∑ i ∈ range nK, ∫ (a : Config 2), kc i * (gs p x y z (a 0) * (gs q u v w (a 1) * rexp (-ka i * ‖a 0 - a 1‖ ^ 2))) = ∑ i ∈ range nK, cpi ^ 3 * (kc i * gterm (p * q) (p + q) (-(p * q) * dsq x y z u v w) (ka i))
  exact sc fun t ht => by rw [integral_const_mul, g t ht, mul_left_comm, cpi]
end S
end
end

-- Module Kin
section
noncomputable section
namespace S
open Finset QM Real
theorem weak_inv (k : Fin 3) : WeakDeriv (unit k) (fun x : Space => 1 / ‖x‖) fun x => -(x k / ‖x‖ ^ 3) := …  -- left out, as it's proved elsewhere
theorem green0 {u : Fn} (hu : Test u) : ∫ y, lap u y / ‖y‖ = -(4 * π) * u 0 := …  -- left out, as it's proved elsewhere

theorem rep_comm {f g : Fn} (hf : Rapid f) (hg : Rapid g) : ∫ x, ∫ y, f x * g y / ‖x - y‖ = ∫ x, ∫ y, g x * f y / ‖x - y‖ :=
  (posKernel_coulomb (u := ![f, g]) (by intro a; fin_cases a <;> assumption)).symm 0 1
@[irreducible] def cb : Bil Fn := mkBil (fun f g => ∫ x, ∫ y, rp f x * rp g y / ‖x - y‖) (fun _ _ => rep_comm (rp_rapid _) (rp_rapid _)) fun w s t f g => by
  --> ⊢ ∫ (x : Space) (y : Space), rp w x * rp (s • f + t • g) y / ‖x - y‖ = (s * ∫ (x : Space) (y : Space), rp w x * rp f y / ‖x - y‖) + t * ∫ (x : Space) (y : Space), rp w x * rp g y / ‖x - y‖
  simpa using repulsion_sum_sum (ρ := fun _ : Fin 1 => rp w) (σ := fun i => rp (![f, g] i)) univ univ (fun _ => 1) ![s, t] (fun _ _ => rp_rapid _) (fun _ _ => rp_rapid _)
theorem cb_def (f g) : cb f g = ∫ x, ∫ y, rp f x * rp g y / ‖x - y‖ := by unfold cb; /-> ⊢ ((mkBil (fun f g => …) cb._proof_1 cb._proof_2) f) g = ∫ (x : Space) (y : Space), rp f x * rp g y / ‖x - y‖ -/ rfl
theorem cb_eq {f g} (hf : Rapid f) (hg : Rapid g) : cb f g = ∫ x, ∫ y, f x * g y / ‖x - y‖ := by rw [cb_def, rp_eq hf, rp_eq hg]
theorem cb_comm (f g) : cb f g = cb g f := by rw [cb_def, cb_def, rep_comm (rp_rapid _) (rp_rapid _)]
theorem cb_nonneg (f) : 0 ≤ cb f f := cb_def f f ▸ coulomb_self_nonneg (rp_rapid f).integrable (Electrostatics.integrable (rp_rapid f) (rp_rapid f))
/-- The inverse of the kinetic energy is the Coulomb kernel. -/
theorem kin_dual {u : Fn} (hu : Test u) (f : Fn) : 2 * ip u f - cb f f / (2 * π) ≤ (∫ x, gradSq u x) / 2 := by
  have G (F : Fn) : ∫ x, ∫ y, F x * (-1 / 2 * lap u y) / ‖x - y‖ = 2 * π * ∫ x, u x * F x := by
    rw [← integral_const_mul]; congr 1; ext x
    --> x : Space  ⊢ ∫ (y : Space), F x * (-1 / 2 * lap u y) / ‖x - y‖ = 2 * π * (u x * F x)
    have t (v) (w : Fn) : pd v (fun y => w (y + x)) = fun y => pd v w (y + x) := by ext y; /-> y : Space  ⊢ pd v (fun y => w (y + x)) y = pd v w (y + x) -/ simp only [pd, fderiv_comp_add_right]
    have := green0 (u := fun y => u (y + x)) ⟨hu.smooth.comp (by fun_prop), hu.compact.comp_homeomorph (Homeomorph.addRight x)⟩
    --> this : ∫ (y : Space), lap (fun y => u (y + x)) y / ‖y‖ = -(4 * π) * u (0 + x)
    rw [← integral_add_right_eq_self _ x]
    --> ⊢ ∫ (x_1 : Space), F x * (-1 / 2 * lap u (x_1 + x)) / ‖x - (x_1 + x)‖ ∂volume = 2 * π * (u x * F x)
    rw [show 2 * π * (u x * F x) = -F x / 2 * (-(4 * π) * u (0 + x)) by rw [zero_add]; ring, ← this, ← integral_const_mul]
    --> ⊢ … = ∫ (a : Space), -F x / 2 * (lap (fun y => u (y + x)) a / ‖a‖)
    congr 1; ext y; simp only [lap, t, sub_add_cancel_right, norm_neg]; /-> y : Space  ⊢ F x * (-1 / 2 * ∑ k, pd (unit k) (pd (unit k) u) (y + x)) / ‖y‖ = -F x / 2 * ((∑ x_1, pd (unit x_1) (pd (unit x_1) u) (y + x)) / ‖y‖) -/ ring
  have h := coulomb_tangent_le (rp_rapid f) (hu.lap.trial.rapid.const_mul (-1 / 2))
  --> h : (2 * ∫ (x : Space) (y : Space), rp f x * (-1 / 2 * lap u y) / ‖x - y‖) - ∫ (x : Space) (y : Space), -1 / 2 * lap u x * (-1 / 2 * lap u y) / ‖x - y‖ ≤ ∫ (x : Space) (y : Space), rp f x * rp f y / ‖x - y‖
  have e : ∫ x, u x * (-1 / 2 * lap u x) = (∫ x, gradSq u x) / 2 := by
    simp only [mul_left_comm (u _), integral_const_mul]
    --> ⊢ -1 / 2 * ∫ (a : Space), u a * lap u a = (∫ (x : Space), gradSq u x) / 2
    simp only [lap, gradSq, mul_sum _ _ (u _)]
    --> ⊢ -1 / 2 * ∫ (a : Space), ∑ i, u a * pd (unit i) (pd (unit i) u) a = (∫ (x : Space), ∑ k, pd (unit k) u x ^ 2) / 2
    rw [integral_finsetSum _ fun _ _ => by fun_prop, integral_finsetSum _ fun _ _ => by fun_prop]
    --> ⊢ -1 / 2 * ∑ i, ∫ (a : Space), u a * pd (unit i) (pd (unit i) u) a = (∑ i, ∫ (a : Space), pd (unit i) u a ^ 2) / 2
    simp only [fun k => (hu.pd (unit k)).by_parts (hu.smooth.of_le (by simp)) (unit k), sum_neg_distrib, sq]; /-> ⊢ -1 / 2 * -∑ x, ∫ (x_1 : Space), pd (unit x) u x_1 * pd (unit x) u x_1 = (∑ x, ∫ (a : Space), pd (unit x) u a * pd (unit x) u a) / 2 -/ ring
  rw [G, G fun x => -1 / 2 * lap u x, e, ← cb_def] at h
  --> h : 2 * (2 * π * ∫ (x : Space), u x * rp f x) - 2 * π * ((∫ (x : Space), gradSq u x) / 2) ≤ (cb f) f
  rw [ip_def, rp_eq hu.trial.rapid, sub_le_comm, le_div_iff₀ (by positivity)]; /-> ⊢ ((2 * ∫ (x : Space), u x * rp f x) - (∫ (x : Space), gradSq u x) / 2) * (2 * π) ≤ (cb f) f -/ linarith
end S
end
end

-- Module Dict
def Dict.Facts : Prop :=
  (∀ «k» : ℕ, «k» < (Numerics.«nD») → (((0 : ℝ) < (Numerics.«da» «k»)) ∧ ((0 : ℝ) < (Numerics.«dr» «k»)))) ∧
  True
section
noncomputable section
namespace S
open Finset Numerics QM Real
theorem cb_sy {h k : ℕ} (hh : h < 4) (hk : k < 4) {u w} (eu : Eqv u) (ew : Eqv w) (hu : ∀ g, Rapid (u g)) (hw : ∀ g, Rapid (w g)) :
    cb (sy h u) (sy k w) = if h = k then 4 * Σ g ≺ 4, chi h g * ∫ r, ∫ s, u 0 r * w g s / ‖r - s‖ else 0 := by
  rw [← select hh hk (F := fun g g' => ∫ r, ∫ s, u g r * w g' s / ‖r - s‖) fun g g' => by
    --> g g' : ℕ
    --> ⊢ ∫ (r : Space) (s : Space), u g r * w g' s / ‖r - s‖ = ∫ (r : Space) (s : Space), u 0 r * w (x4 g' g) s / ‖r - s‖
    rw [← int_rf g]; congr 1; ext r; rw [← int_rf g]; /-> r : Space  ⊢ ∫ (r_1 : Space), u g ((rf g) r) * w g' ((rf g) r_1) / ‖(rf g) r - (rf g) r_1‖ = ∫ (s : Space), u 0 r * w (x4 g' g) s / ‖r - s‖ -/ simp only [eu.sh, ew.sh, x4_self, ← map_sub, LinearIsometryEquiv.norm_map]]
  --> ⊢ (cb (sy h u)) (sy k w) = ∑ g ∈ range 4, ∑ g' ∈ range 4, (chi h g * ∫ (r : Space) (s : Space), u g r * w g' s / ‖r - s‖) * chi k g'
  unfold sy; lin; simp only [cb_eq (hu _) (hw _)]; /-> ⊢ ∑ x ∈ range 4, chi k x * ∑ x_1 ∈ range 4, chi h x_1 * ∫ (x_2 : Space) (y : Space), u x_1 x_2 * w x y / ‖x_2 - y‖ = … -/ sums
def pg (k g : ℕ) : Fn := gs (da k) (chi 1 g * dx k) (chi 2 g * dy k) (dz k)
def D (h k : ℕ) : Fn := sy h (pg k)
theorem pg_eqv (k) : Eqv (pg k) := fun g r => by simp only [pg, gs_rf, chi_zero, one_mul]
variable (F : Dict.Facts) {h h' k l : ℕ}
include F
theorem pg_trial (hk : k < nD) (g) : Trial (pg k g) := gs_trial (F.1 k hk).1
theorem D_trial (hk : k < nD) : D h k ∈ trialS := comb_mem (V := trialS) (fun g _ => pg_trial F hk g) _
theorem ip_DD (hh : h < 4) (hh' : h' < 4) (hk : k < nD) (hl : l < nD) : ip (D h k) (D h' l) = if h = h' then DS h k l else 0 := by
  rw [D, D, ip_sy hh hh' (pg_eqv k) (pg_eqv l) (fun g => (pg_trial F hk g).rapid) fun g => (pg_trial F hl g).rapid]
  --> ⊢ (if h = h' then 4 * ∑ g ∈ range 4, chi h g * ∫ (r : Space), pg k 0 r * pg l g r else 0) = if h = h' then DS h k l else 0
  simp only [pg, int_gg (F.1 k hk).1 (F.1 l hl).1.le, DS, DS0, chi_zero, one_mul]
theorem cb_DD (hh : h < 4) (hh' : h' < 4) (hk : k < nD) (hl : l < nD) : cb (D h k) (D h' l) / (2 * π) = if h = h' then DC h k l - (if k = l then dr k else 0) else 0 := by
  rw [D, D, cb_sy hh hh' (pg_eqv k) (pg_eqv l) (fun g => (pg_trial F hk g).rapid) fun g => (pg_trial F hl g).rapid]
  --> ⊢ (if h = h' then 4 * ∑ g ∈ range 4, chi h g * ∫ (r : Space) (s : Space), pg k 0 r * pg l g s / ‖r - s‖ else 0) / (2 * π) = …
  simp only [pg, int_coul (F.1 k hk).1 (F.1 l hl).1, DC, DC0, chi_zero, one_mul, add_sub_cancel_right, ite_div, zero_div, cpi]
omit F in
theorem blocks {A : Type} [AddCommGroup A] [Module ℝ A] (B : Bil A) {n : ℕ} {f g : ℕ → ℕ → A} {Q : ℕ → ℕ → ℕ → ℝ}
    (e : ∀ h < 4, ∀ h' < 4, ∀ k < n, ∀ l < n, B (f h k) (g h' l) = if h = h' then Q h k l else 0) (x : ℕ → ℕ → ℝ) :
    B (Σ h ≺ 4, Σ k ≺ n, x h k • f h k) (Σ h ≺ 4, Σ k ≺ n, x h k • g h k) = Σ h ≺ 4, quad n (Q h) (x h) := by
  trans Σ h ≺ 4, Σ k ≺ n, Σ l ≺ n, Σ h' ≺ 4, x h k * B (f h k) (g h' l) * x h' l
  --> ⊢ … = ∑ h ∈ range 4, ∑ k ∈ range n, ∑ l ∈ range n, ∑ h' ∈ range 4, x h k * (B (f h k)) (g h' l) * x h' l
  · lin; /-> ⊢ ∑ x_1 ∈ range 4, ∑ x_2 ∈ range n, x x_1 x_2 * ∑ x_3 ∈ range 4, ∑ x_4 ∈ range n, x x_3 x_4 * (B (f x_3 x_4)) (g x_1 x_2) = … -/ sums
  --> ⊢ ∑ h ∈ range 4, ∑ k ∈ range n, ∑ l ∈ range n, ∑ h' ∈ range 4, x h k * (B (f h k)) (g h' l) * x h' l = ∑ h ∈ range 4, quad n (Q h) (x h)
  refine sc fun h hh => sc fun k hk => sc fun l hl => ?_
  --> h : ℕ;  hh : h < 4;  k : ℕ;  hk : k < n;  l : ℕ;  hl : l < n
  --> ⊢ ∑ h' ∈ range 4, x h k * (B (f h k)) (g h' l) * x h' l = x h k * Q h k l * x h l
  rw [sc fun h' hh' => by rw [e h hh h' hh' k hk l hl]]; /-> ⊢ ∑ i ∈ range 4, (x h k * if h = i then Q h k l else 0) * x i l = x h k * Q h k l * x h l -/ simp [hh]
theorem kin_coords {u : Fn} (hu : Test u) : ∃ x : ℕ → ℕ → ℝ, (∀ h < 4, ∀ k < nD, ip u (D h k) = Σ j ≺ nD, DC h k j * x h j) ∧
    Σ h ≺ 4, quad nD (DC h) (x h) ≤ (∫ r, gradSq u r) / 2 := by
  have ex (h) (hh : h < 4) : ∃ x : ℕ → ℝ, ∀ k < nD, ip u (D h k) = Σ j ≺ nD, DC h k j * x j := by
    refine exists_inv (definite (fun k hk => (F.1 k hk).2) (psd_congr (A := fun k l => cb (D h k) (D h l) / (2 * π)) (fun x => ?_) fun k hk l hl => by rw [cb_DD F hh hh hk hl, if_pos rfl])) ℝ _
    --> x : ℕ → ℝ
    refine (div_nonneg (cb_nonneg (Σ k ≺ nD, x k • D h k)) two_pi_pos.le).trans_eq ?_
    --> ⊢ (cb (∑ k ∈ range nD, x k • D h k)) (∑ k ∈ range nD, x k • D h k) / (2 * π) = …
    lin; /-> ⊢ (∑ x_1 ∈ range nD, x x_1 * ∑ x_2 ∈ range nD, x x_2 * (cb (D h x_2)) (D h x_1)) / (2 * π) = ∑ x_1 ∈ range nD, ∑ x_2 ∈ range nD, x x_1 * ((cb (D h x_1)) (D h x_2) / (2 * π)) * x x_2 -/ sums
  choose! x hx using ex
  --> x : ℕ → ℕ → ℝ;  hx : ∀ h < 4, ∀ k < nD, (ip u) (D h k) = ∑ j ∈ range nD, DC h k j * x h j
  refine ⟨x, hx, le_trans ?_ (kin_dual hu (Σ h ≺ 4, Σ k ≺ nD, x h k • D h k))⟩
  --> ⊢ ∑ h ∈ range 4, quad nD (DC h) (x h) ≤ 2 * (ip u) (∑ h ∈ range 4, ∑ k ∈ range nD, x h k • D h k) - (cb (∑ h ∈ range 4, ∑ k ∈ range nD, x h k • D h k)) (∑ h ∈ range 4, ∑ k ∈ range nD, x h k • D h k) / (2 * π)
  have := blocks ((2 * π)⁻¹ • cb) (f := D) (g := D) (fun h hh h' hh' k hk l hl => (inv_mul_eq_div _ _).trans (cb_DD F hh hh' hk hl)) x
  --> this : (((2 * π)⁻¹ • cb) (∑ h ∈ range 4, ∑ k ∈ range nD, x h k • D h k)) (∑ h ∈ range 4, ∑ k ∈ range nD, x h k • D h k) = ∑ h ∈ range 4, quad nD (fun k l => DC h k l - if k = l then dr k else 0) (x h)
  simp only [LinearMap.smul_apply, smul_eq_mul, inv_mul_eq_div] at this
  --> this : (cb …) … / (2 * π) = …
  rw [this, map_sum, mul_sum, ← sum_sub_distrib]
  --> ⊢ ∑ h ∈ range 4, quad nD (DC h) (x h) ≤ ∑ x_1 ∈ range 4, (2 * (ip u) (∑ k ∈ range nD, x x_1 k • D x_1 k) - quad nD (fun k l => DC x_1 k l - if k = l then dr k else 0) (x x_1))
  refine sum_le_sum fun h hh => ?_
  --> h : ℕ;  hh : h ∈ range 4
  --> ⊢ quad nD (DC h) (x h) ≤ 2 * (ip u) (∑ k ∈ range nD, x h k • D h k) - quad nD (fun k l => DC h k l - if k = l then dr k else 0) (x h)
  have e : ip u (Σ k ≺ nD, x h k • D h k) = quad nD (DC h) (x h) := by
    lin; /-> ⊢ ∑ x_1 ∈ range nD, x h x_1 * (ip u) (D h x_1) = quad nD (DC h) (x h) -/ exact sc fun k hk => by rw [hx h (mem_range.1 hh) k hk]; /-> k : ℕ;  hk : k < nD  ⊢ x h k * ∑ j ∈ range nD, DC h k j * x h j = ∑ j ∈ range nD, x h k * DC h k j * x h j -/ sums
  have : 0 ≤ Σ k ≺ nD, dr k * x h k ^ 2 := sum_nonneg fun k hk => mul_nonneg (F.1 k (mem_range.1 hk)).2.le (sq_nonneg _)
  rw [e, quad_sub, quad_diagonal]; /-> ⊢ quad nD (DC h) (x h) ≤ 2 * quad nD (DC h) (x h) - (quad nD (DC h) (x h) - ∑ i ∈ range nD, dr i * x h i ^ 2) -/ linarith
end S
end
end

-- Module Ferm
section
noncomputable section
namespace S
open Finset Numerics QM TensorProduct
notation "⟪" x ", " y "⟫" => inner ℝ x y
structure St where
  Ψ : Fock
  (a c : Fin 2 → Fn →ₗ[ℝ] Fock →ₗ[ℝ] Fock)
  normal : ⟪Ψ, Ψ⟫ = 1
  adj s f u w : ⟪c s f u, w⟫ = ⟪u, a s f w⟫
  aa s t f g u : a s f (a t g u) = -a t g (a s f u)
  cc s t f g u : c s f (c t g u) = -c t g (c s f u)
  ac s t f g u : a s f (c t g u) = (if s = t then ip f g else 0) • u - c t g (a s f u)
  cnt (n : ℕ) (m : ℕ → Fn) : (∀ p < n, ∀ q < n, ip (m p) (m q) = if p = q then 1 else 0) → ∀ s f,
    ∑ t, Σ p ≺ n, ⟪a t (m p) (a s f Ψ), a t (m p) (a s f Ψ)⟫ ≤ 23 * ⟪a s f Ψ, a s f Ψ⟫ ∧
    ∑ t, Σ p ≺ n, ⟪a t (m p) (c s f Ψ), a t (m p) (c s f Ψ)⟫ ≤ 25 * ⟪c s f Ψ, c s f Ψ⟫
abbrev Fn2 := Fn ⊗[ℝ] Fn
def gramOf {A : Type} [AddCommGroup A] [Module ℝ A] (L : A →ₗ[ℝ] Fock) : Bil A := (innerₗ Fock).compl₁₂ L L
@[simp] theorem gramOf_apply {A : Type} [AddCommGroup A] [Module ℝ A] (L : A →ₗ[ℝ] Fock) (x y) : gramOf L x y = ⟪L x, L y⟫ := rfl
namespace St
variable (Z : St)
@[irreducible] def γ : Bil Fn := ∑ s, gramOf ((Z.a s).flip Z.Ψ)
def P (s t : Fin 2) : Fn2 →ₗ[ℝ] Fock := TensorProduct.lift ((Z.a t).flip ∘ₗ (Z.a s).flip Z.Ψ)
@[irreducible] def Γ : Bil Fn2 := ∑ s, ∑ t, gramOf (Z.P s t)
theorem γ_eq (f g) : Z.γ f g = ∑ s, ⟪Z.a s f Z.Ψ, Z.a s g Z.Ψ⟫ := by simp only [γ, LinearMap.sum_apply]; /-> ⊢ ∑ d, ((gramOf ((Z.a d).flip Z.Ψ)) f) g = ∑ s, ⟪((Z.a s) f) Z.Ψ, ((Z.a s) g) Z.Ψ⟫ -/ rfl
theorem Γ_eq (f f' g g') : Z.Γ (f ⊗ₜ f') (g ⊗ₜ g') = ∑ s, ∑ t, ⟪Z.a t f' (Z.a s f Z.Ψ), Z.a t g' (Z.a s g Z.Ψ)⟫ := by simp only [Γ, LinearMap.sum_apply]; /-> ⊢ ∑ x, ∑ d, ((gramOf (Z.P x d)) (f ⊗ₜ[ℝ] f')) (g ⊗ₜ[ℝ] g') = … -/ rfl
theorem γ_comm (f g) : Z.γ f g = Z.γ g f := by simp only [γ_eq, real_inner_comm]
theorem Γ_comm (f g) : Z.Γ f g = Z.Γ g f := by simp only [Γ, LinearMap.sum_apply, gramOf_apply, real_inner_comm]
theorem Γ_nonneg (f) : 0 ≤ Z.Γ f f := by
  simp only [Γ, LinearMap.sum_apply, gramOf_apply]; /-> ⊢ 0 ≤ ∑ d, ∑ d_1, ⟪(Z.P d d_1) f, (Z.P d d_1) f⟫ -/ exact sum_nonneg fun _ _ => sum_nonneg fun _ _ => real_inner_self_nonneg
theorem Γ_swap (f f' g g') : Z.Γ (f ⊗ₜ f') (g ⊗ₜ g') = Z.Γ (f' ⊗ₜ f) (g' ⊗ₜ g) := by
  rw [Γ_eq, Γ_eq, sum_comm]; refine sc' fun s => sc' fun t => ?_
  --> s t : Fin 2
  --> ⊢ ⟪((Z.a s) f') (((Z.a t) f) Z.Ψ), ((Z.a s) g') (((Z.a t) g) Z.Ψ)⟫ = ⟪((Z.a t) f) (((Z.a s) f') Z.Ψ), ((Z.a t) g) (((Z.a s) g') Z.Ψ)⟫
  rw [Z.aa s t f', Z.aa s t g', inner_neg_neg]
end St

/-- A finite linear combination of values of a bilinear form. -/
def FinR {A : Type} [AddCommGroup A] [Module ℝ A] (Φ : Bil A → ℝ) : Prop := ∃ t, ∀ B, Φ B = TensorProduct.lift B t
section
variable {A : Type} [AddCommGroup A] [Module ℝ A] {F G : Bil A → ℝ}
theorem FinR.ev (x y : A) : FinR fun B : Bil A => B x y := ⟨x ⊗ₜ y, fun _ => rfl⟩
theorem FinR.add : FinR F → FinR G → FinR fun B => F B + G B := fun ⟨s, h⟩ ⟨t, k⟩ => ⟨s + t, by simp [h, k]⟩
theorem FinR.sub : FinR F → FinR G → FinR fun B => F B - G B := fun ⟨s, h⟩ ⟨t, k⟩ => ⟨s - t, by simp [h, k]⟩
theorem FinR.mul {c : ℝ} : FinR F → FinR fun B => c * F B := fun ⟨s, h⟩ => ⟨c • s, by simp [h]⟩
theorem FinR.sum {n} {F : ℕ → Bil A → ℝ} (h : ∀ i, FinR (F i)) : FinR fun B => Σ i ≺ n, F i B := by
  choose t h using h; /-> t : ℕ → A ⊗[ℝ] A;  h : ∀ (i : ℕ) (B : Bil A), F i B = (lift B) (t i) -/ exact ⟨Σ i ≺ n, t i, by simp [h]⟩
def sqB (l : A →ₗ[ℝ] ℝ) : Bil A := (LinearMap.mul ℝ ℝ).compl₁₂ l l
theorem sqB_apply (l : A →ₗ[ℝ] ℝ) (x y) : sqB l x y = l x * l y := rfl
end
macro "finr" : tactic => `(tactic| repeat' with_reducible first | exact FinR.ev _ _ | apply FinR.add | apply FinR.sub | apply FinR.mul | (apply FinR.sum; intro _))

def el2 {u : Config 2 → ℝ} (hu : Test u) : Fn2 →ₗ[ℝ] ℝ := by
  have I (f g) : Integrable fun y : Config 2 => rp f (y 0) * rp g (y 1) * u y :=
    (((rp_rapid f).pair (rp_rapid g)).weight.mul_rapid hu.trial.rapid).integrable
  refine TensorProduct.lift (LinearMap.mk₂ ℝ (fun f g => ∫ y, rp f (y 0) * rp g (y 1) * u y) ?_ ?_ ?_ ?_) <;> intro a b c
  --> a b c : Space → ℝ
  --> ⊢ ∫ (y : Config 2), rp (a + b) (y 0) * rp c (y 1) * u y = (∫ (y : Config 2), rp a (y 0) * rp c (y 1) * u y) + ∫ (y : Config 2), rp b (y 0) * rp c (y 1) * u y
  · rw [← integral_add (I _ _) (I _ _)]; /-> ⊢ … = ∫ (a_1 : Config 2), rp a (a_1 0) * rp c (a_1 1) * u a_1 + rp b (a_1 0) * rp c (a_1 1) * u a_1 -/ simp [add_mul]
  --> a : ℝ;  b c : Space → ℝ
  --> ⊢ ∫ (y : Config 2), rp (a • b) (y 0) * rp c (y 1) * u y = a • ∫ (y : Config 2), rp b (y 0) * rp c (y 1) * u y
  · rw [← integral_smul]; /-> ⊢ … = ∫ (a_1 : Config 2), a • (rp b (a_1 0) * rp c (a_1 1) * u a_1) -/ simp [mul_assoc]
  --> a b c : Space → ℝ
  --> ⊢ ∫ (y : Config 2), rp a (y 0) * rp (b + c) (y 1) * u y = (∫ (y : Config 2), rp a (y 0) * rp b (y 1) * u y) + ∫ (y : Config 2), rp a (y 0) * rp c (y 1) * u y
  · rw [← integral_add (I _ _) (I _ _)]; /-> ⊢ … = ∫ (a_1 : Config 2), rp a (a_1 0) * rp b (a_1 1) * u a_1 + rp a (a_1 0) * rp c (a_1 1) * u a_1 -/ simp [add_mul, mul_add]
  --> a : ℝ;  b c : Space → ℝ
  --> ⊢ ∫ (y : Config 2), rp b (y 0) * rp (a • c) (y 1) * u y = a • ∫ (y : Config 2), rp b (y 0) * rp c (y 1) * u y
  · rw [← integral_smul]; simp [mul_assoc, mul_left_comm]
theorem el2_apply {u} (hu : Test u) (f g) : el2 hu (f ⊗ₜ g) = ∫ y, rp f (y 0) * rp g (y 1) * u y := rfl

theorem four_span (t : Fn2 ⊗[ℝ] Fn2) : ∃ (ι : Type) (_ : Fintype ι) (f g f' g' : ι → Fn), t = ∑ i, (f i ⊗ₜ g i) ⊗ₜ (f' i ⊗ₜ g' i) := by
  obtain ⟨s, rfl⟩ := TensorProduct.exists_finset t
  --> s : Finset (Fn2 × Fn2)
  --> ⊢ ∃ ι x f g f' g', ∑ i ∈ s, i.1 ⊗ₜ[ℝ] i.2 = ∑ i, f i ⊗ₜ[ℝ] g i ⊗ₜ[ℝ] (f' i ⊗ₜ[ℝ] g' i)
  choose T hT using fun x : Fn2 => TensorProduct.exists_finset x
  --> T : Fn2 → Finset ((Space → ℝ) × (Space → ℝ));  hT : ∀ (x : Fn2), x = ∑ i ∈ T x, i.1 ⊗ₜ[ℝ] i.2
  refine ⟨(i : s) × (T i.1.1 × T i.1.2), inferInstance, (·.2.1.1.1), (·.2.1.1.2), (·.2.2.1.1), (·.2.2.1.2), ?_⟩
  --> ⊢ ∑ i ∈ s, i.1 ⊗ₜ[ℝ] i.2 = ∑ i, (fun x => (↑x.snd.1).1) i ⊗ₜ[ℝ] (fun x => (↑x.snd.1).2) i ⊗ₜ[ℝ] ((fun x => (↑x.snd.2).1) i ⊗ₜ[ℝ] (fun x => (↑x.snd.2).2) i)
  rw [Fintype.sum_sigma, ← sum_coe_sort]; refine sc' fun i => ?_
  --> i : ↥s
  --> ⊢ (↑i).1 ⊗ₜ[ℝ] (↑i).2 = ∑ y, (fun x => (↑x.snd.1).1) ⟨i, y⟩ ⊗ₜ[ℝ] (fun x => (↑x.snd.1).2) ⟨i, y⟩ ⊗ₜ[ℝ] ((fun x => (↑x.snd.2).1) ⟨i, y⟩ ⊗ₜ[ℝ] (fun x => (↑x.snd.2).2) ⟨i, y⟩)
  simp only [Fintype.sum_prod_type, ← tmul_sum, ← sum_tmul]
  --> ⊢ (↑i).1 ⊗ₜ[ℝ] (↑i).2 = (∑ a, (↑a).1 ⊗ₜ[ℝ] (↑a).2) ⊗ₜ[ℝ] ∑ a, (↑a).1 ⊗ₜ[ℝ] (↑a).2
  congr 1 <;> exact (hT _).trans (sum_coe_sort _ _).symm

open Fock FockSpace in
theorem exists_St {ψ : Config 24 → ℝ} (hψ : Test ψ) (hP : Pauli 12 ψ) (hn : ∫ x, ψ x ^ 2 = 1) : ∃ Z : St,
    (∀ f g, Z.γ f g = Σ s ≺ 2, spinRdm₁ 12 ψ s (rp f) (rp g)) ∧
    ∀ f f' g g', Z.Γ (f ⊗ₜ f') (g ⊗ₜ g') = Σ s ≺ 2, Σ t ≺ 2, spinRdm₂ 12 ψ s t (rp f) (rp f') (rp g) (rp g') := by
  have hr := hψ.trial.rapid
  --> hr : Rapid ψ
  have e (s t : ℝ) (f g) : rp (s • f + t • g) = fun y => ∑ i : Fin 2, ![s, t] i * rp (![f, g] i) y := by ext; /-> x✝ : Space  ⊢ rp (s • f + t • g) x✝ = ∑ i, ![s, t] i * rp (![f, g] i) x✝ -/ simp
  have hb : ∀ y : Space, |(fun _ => (1:ℝ)) y| ≤ 1 := by simp
  --> hb : ∀ (y : Space), |(fun x => 1) y| ≤ 1
  refine ⟨⟨embed 12 ψ, fun s => mkLin (fun f => destroy s (rp f)) fun a b f g => LinearMap.ext fun u => ?_,
    fun s => mkLin (fun f => create s (rp f)) fun a b f g => LinearMap.ext fun u => ?_, ?_, fun _ _ _ _ => inner_create ..,
    fun _ _ _ _ _ => destroy_destroy .., fun _ _ _ _ _ => create_create .., fun s t f g u => ?_, fun n m hm s f => ?_⟩, fun f g => ?_, fun f f' g g' => ?_⟩
  --> s : Fin 2;  a b : ℝ;  f g : Space → ℝ;  u : Fock
  --> ⊢ (destroy (↑s) (rp (a • f + b • g))) u = (a • destroy (↑s) (rp f) + b • destroy (↑s) (rp g)) u
  · rw [e, destroy_sum _ _ fun _ _ => rp_rapid _]; /-> ⊢ ∑ a_1, ![a, b] a_1 • (destroy (↑s) (rp (![f, g] a_1))) u = … -/ simp
  --> s : Fin 2;  a b : ℝ;  f g : Space → ℝ;  u : Fock
  --> ⊢ (create (↑s) (rp (a • f + b • g))) u = (a • create (↑s) (rp f) + b • create (↑s) (rp g)) u
  · rw [e, create_sum _ _ fun _ _ => rp_rapid _]; /-> ⊢ ∑ a_1, ![a, b] a_1 • (create (↑s) (rp (![f, g] a_1))) u = (a • create (↑s) (rp f) + b • create (↑s) (rp g)) u -/ simp
  --> ⊢ ⟪embed 12 ψ, embed 12 ψ⟫ = 1
  · rw [inner_embed hP hr hr, ← hn]; /-> ⊢ ∫ (x : Config 24), ψ x * ψ x = ∫ (x : Config 24), ψ x ^ 2 -/ simp only [sq]
  --> s t : Fin 2;  f g : Space → ℝ;  u : Fock
  --> ⊢ ((mkLin (fun f => destroy (↑s) (rp f)) ⋯) f) (((mkLin (fun f => create (↑t) (rp f)) ⋯) g) u) = (if s = t then (ip f) g else 0) • u - ((mkLin (fun f => create (↑t) (rp f)) ⋯) g) (((mkLin (fun f => destroy (↑s) (rp f)) ⋯) f) u)
  · simp only [ip_def, Fin.ext_iff]; /-> ⊢ … = (if ↑s = ↑t then ∫ (x : Space), rp f x * rp g x else 0) • u - … -/ exact destroy_create _ _ _ (rp_rapid f) (rp_rapid g)
  --> n : ℕ;  m : ℕ → Space → ℝ;  hm : ∀ p < n, ∀ q < n, (ip (m p)) (m q) = if p = q then 1 else 0
  --> s : Fin 2;  f : Space → ℝ  ⊢ (long)
  · have le (t : ℕ) (u : Fock) : Σ p ≺ n, ⟪destroy t (rp (m p)) u, destroy t (rp (m p)) u⟫ ≤ ⟪u, number t (fun _ => 1) u⟫ := by
      have bd : Bounded (onSpin t fun _ => 1) := Bounded.onSpin ⟨measurable_const, 1, hb⟩ t
      --> bd : Bounded (onSpin t fun x => 1)
      have tm (p) : Tame (tag (⟨t, 0⟩ : Label) (rp (m p))) := (tame (rp_rapid _)).tag (volume_label _)
      refine sum_remove_le u (fun p _ => tm p) bd fun w hw => ?_
      --> w : Label × Space → ℝ;  hw : Tame w
      --> ⊢ ∑ i ∈ range n, (∫ (y : Label × Space), tag { spin := t, copy := 0 } (rp (m i)) y * w y) ^ 2 ≤ ∫ (y : Label × Space), onSpin t (fun x => 1) y * w y * w y
      refine le_of_eq_of_le (sum_congr rfl fun p hp => ?_) ((bessel (range n) (fun p _ => (tm p).memLp)
        (fun p hp q hq => ?_) (bd.mul_tame hw).memLp).trans_eq ?_)
      --> p : ℕ;  hp : p ∈ range n
      --> ⊢ (∫ (y : Label × Space), tag { spin := t, copy := 0 } (rp (m p)) y * w y) ^ 2 = (∫ (x : Label × Space), tag { spin := t, copy := 0 } (rp (m p)) x * (onSpin t (fun x => 1) x * w x)) ^ 2
      · congr 2; ext z
        --> z : Label × Space
        --> ⊢ tag { spin := t, copy := 0 } (rp (m p)) z * w z = tag { spin := t, copy := 0 } (rp (m p)) z * (onSpin t (fun x => 1) z * w z)
        by_cases h : z.1 = ⟨t, 0⟩ <;> simp [tag, onSpin, h]
      --> p : ℕ;  hp : p ∈ range n;  q : ℕ;  hq : q ∈ range n
      --> ⊢ ∫ (x : Label × Space), tag { spin := t, copy := 0 } (rp (m p)) x * tag { spin := t, copy := 0 } (rp (m q)) x = if p = q then 1 else 0
      · rw [← hm p (mem_range.1 hp) q (mem_range.1 hq), ip_def, integral_tag (volume_label _)]; /-> ⊢ ∫ (y : Space), rp (m p) y * tag { spin := t, copy := 0 } (rp (m q)) ({ spin := t, copy := 0 }, y) = ∫ (x : Space), rp (m p) x * rp (m q) x -/ simp [tag]
      --> ⊢ ∫ (x : Label × Space), (onSpin t (fun x => 1) x * w x) ^ 2 = …
      · simp +contextual [onSpin, sq]
    --> le : ∀ (t : ℕ) (u : Fock), ∑ p ∈ range n, ⟪(destroy t (rp (m p))) u, (destroy t (rp (m p))) u⟫ ≤ ⟪u, (number t fun x => 1) u⟫
    --> ⊢ (long)
    have nb (t : Fin 2) : number t (fun _ => 1) (embed 12 ψ) = (12 : ℝ) • embed 12 ψ := by
      rw [number_embed _ hr measurable_const hb, ← embed_smul hr, sum_const, card_spin (by norm_num)]
      --> ⊢ (embed 12 fun x => spinCount 24 12 ↑t • 1 * ψ x) = embed 12 fun x => 12 * ψ x
      fin_cases t <;> simp [spinCount]
    --> nb : ∀ (t : Fin 2), (number ↑t fun x => 1) (embed 12 ψ) = 12 • embed 12 ψ  ⊢ (long)
    constructor
    --> ⊢ ∑ t, ∑ p ∈ range n, ⟪((mkLin (fun f => destroy (↑t) (rp f)) ⋯) (m p)) (((mkLin (fun f => destroy (↑s) (rp f)) ⋯) f) (embed 12 ψ)), ((mkLin (fun f => destroy (↑t) (rp f)) ⋯) (m p)) (((mkLin (fun f => destroy (↑s) (rp f)) ⋯) f) (embed 12 ψ))⟫ ≤ 23 * ⟪((mkLin (fun f => destroy (↑s) (rp f)) ⋯) f) (embed 12 ψ), ((mkLin (fun f => destroy (↑s) (rp f)) ⋯) f) (embed 12 ψ)⟫
    · refine (sum_le_sum fun (t : Fin 2) _ => le t (destroy s (rp f) (embed 12 ψ))).trans_eq ?_
      --> ⊢ ∑ i, ⟪(destroy (↑s) (rp f)) (embed 12 ψ), (number ↑i fun x => 1) ((destroy (↑s) (rp f)) (embed 12 ψ))⟫ = …
      simp only [number_destroy _ _ _ (rp_rapid f) measurable_const hb, nb, one_mul, mkLin, LinearMap.coe_mk, AddHom.coe_mk]
      --> ⊢ ∑ x, ⟪(destroy (↑s) (rp f)) (embed 12 ψ), (destroy (↑s) (rp f)) (12 • embed 12 ψ) - if ↑s = ↑x then (destroy ↑s fun y => rp f y) (embed 12 ψ) else 0⟫ = 23 * ⟪(destroy (↑s) (rp f)) (embed 12 ψ), (destroy (↑s) (rp f)) (embed 12 ψ)⟫
      fin_cases s <;> simp [inner_sub_right, inner_smul_right] <;> ring
    --> ⊢ ∑ t, ∑ p ∈ range n, ⟪((mkLin (fun f => destroy (↑t) (rp f)) ⋯) (m p)) (((mkLin (fun f => create (↑s) (rp f)) ⋯) f) (embed 12 ψ)), ((mkLin (fun f => destroy (↑t) (rp f)) ⋯) (m p)) (((mkLin (fun f => create (↑s) (rp f)) ⋯) f) (embed 12 ψ))⟫ ≤ 25 * ⟪((mkLin (fun f => create (↑s) (rp f)) ⋯) f) (embed 12 ψ), ((mkLin (fun f => create (↑s) (rp f)) ⋯) f) (embed 12 ψ)⟫
    · refine (sum_le_sum fun (t : Fin 2) _ => le t (create s (rp f) (embed 12 ψ))).trans_eq ?_
      --> ⊢ ∑ i, ⟪(create (↑s) (rp f)) (embed 12 ψ), (number ↑i fun x => 1) ((create (↑s) (rp f)) (embed 12 ψ))⟫ = …
      simp only [number_create _ _ _ (rp_rapid f) measurable_const hb, nb, one_mul, mkLin, LinearMap.coe_mk, AddHom.coe_mk]
      --> ⊢ ∑ x, ⟪(create (↑s) (rp f)) (embed 12 ψ), (create (↑s) (rp f)) (12 • embed 12 ψ) + if ↑s = ↑x then (create ↑s fun y => rp f y) (embed 12 ψ) else 0⟫ = 25 * ⟪(create (↑s) (rp f)) (embed 12 ψ), (create (↑s) (rp f)) (embed 12 ψ)⟫
      fin_cases s <;> simp [inner_add_right, inner_smul_right] <;> ring
  --> f g : Space → ℝ
  --> ⊢ ({ Ψ := embed 12 ψ, a := fun s => mkLin (fun f => destroy (↑s) (rp f)) ⋯, c := fun s => mkLin (fun f => create (↑s) (rp f)) ⋯, normal := ⋯, adj := ⋯, aa := ⋯, cc := ⋯, ac := ⋯, cnt := ⋯ }.γ f) g = …
  · rw [St.γ_eq, sum_range]; exact sc' fun s => inner_destroy₁ _ hP hr (rp_rapid _) (rp_rapid _)
  --> f f' g g' : Space → ℝ
  --> ⊢ ({ Ψ := embed 12 ψ, a := fun s => mkLin (fun f => destroy (↑s) (rp f)) ⋯, c := fun s => mkLin (fun f => create (↑s) (rp f)) ⋯, normal := ⋯, adj := ⋯, aa := ⋯, cc := ⋯, ac := ⋯, cnt := ⋯ }.Γ (f ⊗ₜ[ℝ] f')) (g ⊗ₜ[ℝ] g') = …
  · simp only [St.Γ_eq, sum_range]; /-> ⊢ ∑ x, ∑ x_1, ⟪((mkLin (fun f => destroy (↑x_1) (rp f)) ⋯) f') (((mkLin (fun f => destroy (↑x) (rp f)) ⋯) f) (embed 12 ψ)), ((mkLin (fun f => destroy (↑x_1) (rp f)) ⋯) g') (((mkLin (fun f => destroy (↑x) (rp f)) ⋯) g) (embed 12 ψ))⟫ = ∑ i, ∑ i_1, spinRdm₂ 12 ψ (↑i) (↑i_1) (rp f) (rp f') (rp g) (rp g') -/ exact sc' fun s => sc' fun t => inner_destroy₂ _ _ hP hr (rp_rapid _) (rp_rapid _) (rp_rapid _) (rp_rapid _)

theorem lifts {ψ : Config 24 → ℝ} (hψ : Test ψ) (hP : Pauli 12 ψ) (hn : ∫ x, ψ x ^ 2 = 1) : ∃ Z : St,
    (∀ v Φ, Weight v → FinR Φ → (∀ u, Test u → 0 ≤ form₁ v u u + Φ (sqB (ip u))) →
      0 ≤ ∑ i, ((∫ x, gradSqOf i ψ x) / 2 + ∫ x, v (x i) * ψ x ^ 2) + Φ Z.γ) ∧
    ∀ w Φ, Weight w → FinR Φ → (∀ u (hu : Test u), Φ (sqB (el2 hu)) ≤ ∫ y, w y * u y ^ 2) →
      Φ Z.Γ ≤ ∑ i, ∑ j ∈ Iio i, ((∫ x, w ![x i, x j] * ψ x ^ 2) + ∫ x, w ![x j, x i] * ψ x ^ 2) := by
  classical
  obtain ⟨Z, h1, h2⟩ := exists_St hψ hP hn
  --> Z : St;  h1 : ∀ (f g : Space → ℝ), (Z.γ f) g = ∑ s ∈ range 2, spinRdm₁ 12 ψ s (rp f) (rp g)
  --> h2 : ∀ (f f' g g' : Space → ℝ), (Z.Γ (f ⊗ₜ[ℝ] f')) (g ⊗ₜ[ℝ] g') = ∑ s ∈ range 2, ∑ t ∈ range 2, spinRdm₂ 12 ψ s t (rp f) (rp f') (rp g) (rp g')
  refine ⟨Z, ?_, ?_⟩
  --> ⊢ ∀ (v : Space → ℝ) (Φ : Bil (Space → ℝ) → ℝ), …
  · rintro v Φ hv ⟨t, ht⟩ h
    --> v : Space → ℝ;  Φ : Bil (Space → ℝ) → ℝ;  hv : Weight v;  t : (Space → ℝ) ⊗[ℝ] (Space → ℝ)
    --> ht : ∀ (B : Bil (Space → ℝ)), Φ B = (lift B) t
    --> h : ∀ (u : Space → ℝ), Test u → 0 ≤ form₁ v u u + Φ (sqB (ip u))
    obtain ⟨I, rfl⟩ := TensorProduct.exists_finset t
    --> I : Finset ((Space → ℝ) × (Space → ℝ))
    --> ht : ∀ (B : Bil (Space → ℝ)), Φ B = (lift B) (∑ i ∈ I, i.1 ⊗ₜ[ℝ] i.2)
    simp only [ht, map_sum, lift.tmul, sqB_apply, ← sum_coe_sort I] at h ⊢
    --> h : ∀ (u : Space → ℝ), Test u → 0 ≤ form₁ v u u + ∑ x, (ip u) (↑x).1 * (ip u) (↑x).2
    --> ⊢ 0 ≤ … + ∑ x, (Z.γ (↑x).1) (↑x).2
    have k (s) := lift_spin (up := 12) (e := 0) (t := univ) (M := Sum.elim (fun i : I => Sum.elim (fun _ => 0) fun j : I => if i = j then 1 else 0) fun _ _ => 0)
      (f := fun i => rp (Sum.elim (·.1.1) (·.1.2) i)) s (by norm_num) hψ hv (fun _ _ => rp_rapid _) (fun u hu => by
        --> s : ℕ;  u : Space → ℝ;  hu : Test u
        --> ⊢ 0 * ∫ (y : Space), u y ^ 2 ≤ form₁ v u u + ∑ a, ∑ b, Sum.elim (fun i => Sum.elim (fun x => 0) fun j => if i = j then 1 else 0) (fun x x_1 => 0) a b * ((∫ (y : Space), rp (Sum.elim (fun x => (↑x).1) (fun x => (↑x).2) a) y * u y) * ∫ (y : Space), rp (Sum.elim (fun x => (↑x).1) (fun x => (↑x).2) b) y * u y)
        have := h u hu
        --> this : 0 ≤ form₁ v u u + ∑ x, (ip u) (↑x).1 * (ip u) (↑x).2
        simp only [ip_comm u] at this
        --> this : 0 ≤ form₁ v u u + ∑ x, (ip (↑x).1) u * (ip (↑x).2) u
        simpa [ip_def, rp_eq hu.trial.rapid, Fintype.sum_sum_type] using this)
    --> k : ∀ (s : ℕ), (↑(spinCount 24 12 s) * 0 * ∫ (x : Config 24), ψ x ^ 2) - ∑ a, ∑ b, Sum.elim (fun i => Sum.elim (fun x => 0) fun j => if i = j then 1 else 0) (fun x x_1 => 0) a b * spinRdm₁ 12 ψ s (rp (Sum.elim (fun x => (↑x).1) (fun x => (↑x).2) a)) (rp (Sum.elim (fun x => (↑x).1) (fun x => (↑x).2) b)) ≤ ∑ i with spin 12 i = s, ((∫ (x : Config 24), gradSqOf i ψ x) / 2 + ∫ (x : Config 24), v (x i) * ψ x ^ 2)
    have := add_spins (k 0) (k 1)
    simp [Fintype.sum_sum_type, h1, sum_range_succ, sum_add_distrib] at this ⊢
    --> this : -∑ a₁ ∈ I.attach, spinRdm₁ 12 ψ 0 (rp (↑a₁).1) (rp (↑a₁).2) ≤ (∑ x, (∫ (x_1 : Config 24), gradSqOf x ψ x_1) / 2 + ∑ x, ∫ (x_1 : Config 24), v (x_1 x) * ψ x_1 ^ 2) + ∑ a₁ ∈ I.attach, spinRdm₁ 12 ψ 1 (rp (↑a₁).1) (rp (↑a₁).2)
    --> ⊢ 0 ≤ (∑ x, (∫ (x_1 : Config 24), gradSqOf x ψ x_1) / 2 + ∑ x, ∫ (x_1 : Config 24), v (x_1 x) * ψ x_1 ^ 2) + (∑ x ∈ I.attach, spinRdm₁ 12 ψ 0 (rp (↑x).1) (rp (↑x).2) + ∑ x ∈ I.attach, spinRdm₁ 12 ψ 1 (rp (↑x).1) (rp (↑x).2))
    linarith
  --> ⊢ ∀ (w : Config 2 → ℝ) (Φ : Bil Fn2 → ℝ), Weight w → FinR Φ → (∀ (u : Config 2 → ℝ) (hu : Test u), Φ (sqB (el2 hu)) ≤ ∫ (y : Config 2), w y * u y ^ 2) → Φ Z.Γ ≤ ∑ i, ∑ j < i, ((∫ (x : Config 24), w ![x i, x j] * ψ x ^ 2) + ∫ (x : Config 24), w ![x j, x i] * ψ x ^ 2)
  · rintro w Φ hw ⟨t, ht⟩ h
    --> w : Config 2 → ℝ;  Φ : Bil Fn2 → ℝ;  hw : Weight w;  t : Fn2 ⊗[ℝ] Fn2
    --> ht : ∀ (B : Bil Fn2), Φ B = (lift B) t
    --> h : ∀ (u : Config 2 → ℝ) (hu : Test u), Φ (sqB (el2 hu)) ≤ ∫ (y : Config 2), w y * u y ^ 2
    obtain ⟨I, _, f, g, f', g', rfl⟩ := four_span t
    --> I : Type;  w✝ : Fintype I;  f g f' g' : I → Space → ℝ
    --> ht : ∀ (B : Bil Fn2), Φ B = (lift B) (∑ i, f i ⊗ₜ[ℝ] g i ⊗ₜ[ℝ] (f' i ⊗ₜ[ℝ] g' i))
    simp only [ht, map_sum, lift.tmul, sqB_apply, el2_apply] at h ⊢
    --> h : ∀ (u : Config 2 → ℝ), Test u → ∑ x, (∫ (y : Config 2), rp (f x) (y 0) * rp (g x) (y 1) * u y) * ∫ (y : Config 2), rp (f' x) (y 0) * rp (g' x) (y 1) * u y ≤ ∫ (y : Config 2), w y * u y ^ 2
    --> ⊢ ∑ x, (Z.Γ (f x ⊗ₜ[ℝ] g x)) (f' x ⊗ₜ[ℝ] g' x) ≤ …
    rw [sum_pairs_by_spin 12 fun i j => ∫ x, w ![x i, x j] * ψ x ^ 2]
    --> ⊢ … ≤ ∑ s ∈ range 2, ∑ t ∈ range 2, ∑ i with spin 12 i = s, ∑ j with spin 12 j = t ∧ j ≠ i, ∫ (x : Config 24), w ![x i, x j] * ψ x ^ 2
    simp only [h2]; rw [sum_comm]; refine sum_le_sum fun s _ => ?_; rw [sum_comm]; refine sum_le_sum fun t _ => ?_
    --> s : ℕ;  x✝¹ : s ∈ range 2;  t : ℕ;  x✝ : t ∈ range 2
    --> ⊢ ∑ x, spinRdm₂ 12 ψ s t (rp (f x)) (rp (g x)) (rp (f' x)) (rp (g' x)) ≤ …
    have := lift_pairs (I := univ) (M := Sum.elim (fun i : I => Sum.elim (fun _ => 0) fun j : I => if i = j then 1 else 0) fun _ _ => 0)
      (f := fun i => rp (Sum.elim f f' i)) (g := fun i => rp (Sum.elim g g' i)) s t hP hψ hw (fun _ _ => ⟨rp_rapid _, rp_rapid _⟩)
      (fun u hu _ => by simpa [Fintype.sum_sum_type] using h u hu)
    --> this : ∑ a, ∑ b, Sum.elim (fun i => Sum.elim (fun x => 0) fun j => if i = j then 1 else 0) (fun x x_1 => 0) a b * spinRdm₂ 12 ψ s t (rp (Sum.elim f f' a)) (rp (Sum.elim g g' a)) (rp (Sum.elim f f' b)) (rp (Sum.elim g g' b)) ≤ ∑ i with spin 12 i = s, ∑ j with spin 12 j = t ∧ j ≠ i, ∫ (x : Config 24), w ![x i, x j] * ψ x ^ 2
    simpa [Fintype.sum_sum_type] using this
end S
end
end

-- Module Cubic
section
noncomputable section
namespace S
open Finset Numerics QM TensorProduct
macro "inn" loc:(Lean.Parser.Tactic.location)? : tactic => `(tactic| simp only [inner_sum, sum_inner, inner_add_left, inner_add_right, inner_sub_left, inner_sub_right, inner_neg_left, inner_neg_right, real_inner_smul_left, real_inner_smul_right, map_sum, map_smul, map_add, map_sub, map_neg, LinearMap.sum_apply, LinearMap.smul_apply, LinearMap.add_apply, LinearMap.sub_apply, smul_eq_mul] $[$loc]?)

theorem wcs {ι} (s : Finset ι) (v : ι → Fock) (w : ι → ℝ) (h : ∀ i ∈ s, 0 < w i) (h1 : ∑ i ∈ s, w i ≤ 1) :
    ⟪∑ i ∈ s, v i, ∑ i ∈ s, v i⟫ ≤ ∑ i ∈ s, 1 / w i * ⟪v i, v i⟫ := by
  generalize hu : ∑ i ∈ s, v i = u
  --> u : Fock;  hu : ∑ i ∈ s, v i = u  ⊢ ⟪u, u⟫ ≤ ∑ i ∈ s, 1 / w i * ⟪v i, v i⟫
  have : ∑ i ∈ s, (2 * ⟪u, v i⟫ - w i * ⟪u, u⟫) ≤ ∑ i ∈ s, 1 / w i * ⟪v i, v i⟫ := sum_le_sum fun i hi => by
    --> i : ι;  hi : i ∈ s  ⊢ 2 * ⟪u, v i⟫ - w i * ⟪u, u⟫ ≤ 1 / w i * ⟪v i, v i⟫
    have k := real_inner_self_nonneg (x := v i - w i • u)
    --> k : 0 ≤ ⟪v i - w i • u, v i - w i • u⟫
    inn at k
    --> k : 0 ≤ ⟪v i, v i⟫ - w i * ⟪u, v i⟫ - (w i * ⟪v i, u⟫ - w i * (w i * ⟪u, u⟫))
    rw [real_inner_comm u (v i)] at k
    --> k : 0 ≤ ⟪v i, v i⟫ - w i * ⟪u, v i⟫ - (w i * ⟪u, v i⟫ - w i * (w i * ⟪u, u⟫))
    rw [one_div_mul_eq_div, le_div_iff₀ (h i hi)]; /-> ⊢ (2 * ⟪u, v i⟫ - w i * ⟪u, u⟫) * w i ≤ ⟪v i, v i⟫ -/ linarith
  rw [sum_sub_distrib, ← mul_sum, ← inner_sum, hu, ← sum_mul] at this
  --> this : 2 * ⟪u, u⟫ - (∑ i ∈ s, w i) * ⟪u, u⟫ ≤ ∑ i ∈ s, 1 / w i * ⟪v i, v i⟫
  nlinarith [real_inner_self_nonneg (x := u)]

/-- A weakened T2 condition. -/
theorem cubic {ι} [DecidableEq ι] (s : Finset ι) (A C : ι → Fock →ₗ[ℝ] Fock) (adj : ∀ i u w, ⟪C i u, w⟫ = ⟪u, A i w⟫)
    (ac : ∀ i ∈ s, ∀ j ∈ s, ∀ u, A i (C j u) = (if i = j then (1:ℝ) else 0) • u - C j (A i u))
    (w w1 w2 : ι → ι → Fock) (hw : ∀ i j, w i j = w1 i j + w2 i j) {ν : ℝ} (hν : 0 < ν) (o : ι → ι → ℝ) (ho : ∀ i ∈ s, ∀ j ∈ s, 0 < o i j) (h1 : ∀ i ∈ s, ∑ j ∈ s, o i j ≤ 1) :
    -∑ i ∈ s, ∑ j ∈ s, ∑ k ∈ s, ∑ l ∈ s, ⟪A l (A k (w i j)), A j (A i (w k l))⟫ ≤ (1 + ν) * ∑ i ∈ s, ⟪∑ j ∈ s, C j (w1 i j - w1 j i), ∑ j ∈ s, C j (w1 i j - w1 j i)⟫ +
      (1 + 1 / ν) * ∑ i ∈ s, ∑ j ∈ s, 1 / o i j * ⟪w2 i j - w2 j i, w2 i j - w2 j i⟫ := by
  have adj' (i u w) : ⟪u, C i w⟫ = ⟪A i u, w⟫ := by rw [real_inner_comm, adj, real_inner_comm]
  have cc (i) (hi : i ∈ s) (j) (hj : j ∈ s) (u v) : ⟪C i u, C j v⟫ = (if i = j then 1 else 0) * ⟪u, v⟫ - ⟪A j u, A i v⟫ := by
    rw [adj, ac i hi j hj]; inn; /-> ⊢ (if i = j then 1 else 0) * ⟪u, v⟫ - ⟪u, (C j) ((A i) v)⟫ = … -/ rw [adj']
  have e : ∑ i ∈ s, ∑ j ∈ s, ∑ k ∈ s, ∑ l ∈ s, ⟪C i (C j (w i j)), C k (C l (w k l))⟫ = ∑ i ∈ s, ∑ j ∈ s, ∑ k ∈ s, ∑ l ∈ s,
      (⟪A l (A k (w i j)), A j (A i (w k l))⟫ + (if i = k then 1 else 0) * ⟪C j (w i j), C l (w k l)⟫ + (if j = l then 1 else 0) * ⟪C i (w i j), C k (w k l)⟫
      - (if i = l then 1 else 0) * ⟪C j (w i j), C k (w k l)⟫ - (if j = k then 1 else 0) * ⟪C i (w i j), C l (w k l)⟫
      - (if i = k then 1 else 0) * (if j = l then 1 else 0) * ⟪w i j, w k l⟫ + (if i = l then 1 else 0) * (if j = k then 1 else 0) * ⟪w i j, w k l⟫) := by
    refine sum_congr rfl fun i hi => sum_congr rfl fun j hj => sum_congr rfl fun k hk => sum_congr rfl fun l hl => ?_
    --> i : ι;  hi : i ∈ s;  j : ι;  hj : j ∈ s;  k : ι;  hk : k ∈ s;  l : ι;  hl : l ∈ s  ⊢ (long)
    simp only [adj, ← adj', ac, hi, hj, hk, hl, map_sub, map_smul, inner_sub_right, real_inner_smul_right]; ring
  have p : 0 ≤ ∑ i ∈ s, ∑ j ∈ s, ∑ k ∈ s, ∑ l ∈ s, ⟪C i (C j (w i j)), C k (C l (w k l))⟫ := by
    simp only [← inner_sum, ← sum_inner]; /-> ⊢ 0 ≤ ⟪∑ i ∈ s, ∑ i_1 ∈ s, (C i) ((C i_1) (w i i_1)), ∑ i ∈ s, ∑ i_1 ∈ s, (C i) ((C i_1) (w i i_1))⟫ -/ exact real_inner_self_nonneg
  rw [e] at p; clear e
  simp +contextual only [sum_add_distrib, sum_sub_distrib, ite_mul, one_mul, zero_mul, sum_ite_irrel, sum_const_zero, sum_ite_eq, if_true] at p
  have q : ∑ i ∈ s, ∑ j ∈ s, ∑ l ∈ s, ⟪C j (w i j - w j i), C l (w i l - w l i)⟫ ≤ ∑ i ∈ s, ((1 + ν) * ⟪∑ j ∈ s, C j (w1 i j - w1 j i), ∑ j ∈ s, C j (w1 i j - w1 j i)⟫ +
      (1 + 1 / ν) * ∑ j ∈ s, 1 / o i j * ⟪w2 i j - w2 j i, w2 i j - w2 j i⟫) := sum_le_sum fun i hi => by
    --> i : ι;  hi : i ∈ s
    --> ⊢ ∑ j ∈ s, ∑ l ∈ s, ⟪(C j) (w i j - w j i), (C l) (w i l - w l i)⟫ ≤ (1 + ν) * … + (1 + 1 / ν) * …
    rw [sc' fun j => (inner_sum ..).symm, ← sum_inner]
    --> ⊢ ⟪∑ i_1 ∈ s, (C i_1) (w i i_1 - w i_1 i), ∑ i_1 ∈ s, (C i_1) (w i i_1 - w i_1 i)⟫ ≤ …
    have e : ∑ j ∈ s, C j (w i j - w j i) = ∑ j ∈ s, C j (w1 i j - w1 j i) + ∑ j ∈ s, C j (w2 i j - w2 j i) := by
      rw [← sum_add_distrib]; /-> ⊢ ∑ j ∈ s, (C j) (w i j - w j i) = ∑ x ∈ s, ((C x) (w1 i x - w1 x i) + (C x) (w2 i x - w2 x i)) -/ exact sc' fun j => by rw [hw, hw, add_sub_add_comm, map_add]
    have t (u v : Fock) : ⟪u + v, u + v⟫ ≤ (1 + ν) * ⟪u, u⟫ + (1 + 1 / ν) * ⟪v, v⟫ :=
      sub_nonneg.1 ((div_nonneg (real_inner_self_nonneg (x := ν • u - v)) hν.le).trans_eq (by inn; field_simp; /-> u v : Fock  ⊢ ν * (ν * ⟪u, u⟫ - ⟪v, u⟫) - (ν * ⟪u, v⟫ - ⟪v, v⟫) = ν * ⟪u, u⟫ * (1 + ν) + ⟪v, v⟫ * (ν + 1) - ν * (⟪u, u⟫ + ⟪v, u⟫ + (⟪u, v⟫ + ⟪v, v⟫)) -/ ring))
    rw [e]; refine (t _ _).trans (add_le_add le_rfl (mul_le_mul_of_nonneg_left ?_ (by positivity)))
    --> ⊢ ⟪∑ j ∈ s, (C j) (w2 i j - w2 j i), ∑ j ∈ s, (C j) (w2 i j - w2 j i)⟫ ≤ …
    refine (wcs s _ (o i) (ho i hi) (h1 i hi)).trans (sum_le_sum fun j hj => mul_le_mul_of_nonneg_left ?_ (one_div_pos.2 (ho i hi j hj)).le)
    --> j : ι;  hj : j ∈ s
    --> ⊢ ⟪(C j) (w2 i j - w2 j i), (C j) (w2 i j - w2 j i)⟫ ≤ ⟪w2 i j - w2 j i, w2 i j - w2 j i⟫
    rw [cc j hj j hj, if_pos rfl, one_mul]; /-> ⊢ ⟪w2 i j - w2 j i, w2 i j - w2 j i⟫ - ⟪(A j) (w2 i j - w2 j i), (A j) (w2 i j - w2 j i)⟫ ≤ ⟪w2 i j - w2 j i, w2 i j - w2 j i⟫ -/ exact sub_le_self _ real_inner_self_nonneg
  rw [sum_add_distrib, ← mul_sum, ← mul_sum] at q
  --> q : … ≤ (1 + ν) * ∑ i ∈ s, … + (1 + 1 / ν) * ∑ i ∈ s, …
  refine le_trans ?_ q; clear q
  --> ⊢ … ≤ ∑ i ∈ s, ∑ j ∈ s, ∑ l ∈ s, ⟪(C j) (w i j - w j i), (C l) (w i l - w l i)⟫
  have q : 0 ≤ ∑ i ∈ s, ∑ j ∈ s, ⟪w i j - w j i, w i j - w j i⟫ := sum_nonneg fun _ _ => sum_nonneg fun _ _ => real_inner_self_nonneg
  simp only [map_sub, inner_sub_left, inner_sub_right, sum_sub_distrib] at q ⊢
  --> q : 0 ≤ ∑ x ∈ s, ∑ x_1 ∈ s, ⟪w x x_1, w x x_1⟫ - ∑ x ∈ s, ∑ x_1 ∈ s, ⟪w x_1 x, w x x_1⟫ - (∑ x ∈ s, ∑ x_1 ∈ s, ⟪w x x_1, w x_1 x⟫ - ∑ x ∈ s, ∑ x_1 ∈ s, ⟪w x_1 x, w x_1 x⟫)
  --> ⊢ … ≤ ∑ x ∈ s, ∑ x_1 ∈ s, ∑ x_2 ∈ s, ⟪(C x_1) (w x x_1), (C x_2) (w x x_2)⟫ - ∑ x ∈ s, ∑ x_1 ∈ s, ∑ x_2 ∈ s, ⟪(C x_1) (w x_1 x), (C x_2) (w x x_2)⟫ - (∑ x ∈ s, ∑ x_1 ∈ s, ∑ x_2 ∈ s, ⟪(C x_1) (w x x_1), (C x_2) (w x_2 x)⟫ - ∑ x ∈ s, ∑ x_1 ∈ s, ∑ x_2 ∈ s, ⟪(C x_1) (w x_1 x), (C x_2) (w x_2 x)⟫)
  have e1 : ∑ i ∈ s, ∑ j ∈ s, ∑ l ∈ s, ⟪C j (w j i), C l (w l i)⟫ = _ := sum_comm
  --> e1 : ∑ i ∈ s, ∑ j ∈ s, ∑ l ∈ s, ⟪(C j) (w j i), (C l) (w l i)⟫ = ∑ y ∈ s, ∑ x ∈ s, ∑ l ∈ s, ⟪(C y) (w y x), (C l) (w l x)⟫
  have e2 : ∑ i ∈ s, ∑ j ∈ s, ∑ l ∈ s, ⟪C j (w j i), C l (w i l)⟫ = _ := sum_comm
  --> e2 : ∑ i ∈ s, ∑ j ∈ s, ∑ l ∈ s, ⟪(C j) (w j i), (C l) (w i l)⟫ = ∑ y ∈ s, ∑ x ∈ s, ∑ l ∈ s, ⟪(C y) (w y x), (C l) (w x l)⟫
  have e3 : ∑ i ∈ s, ∑ j ∈ s, ⟪w j i, w j i⟫ = _ := sum_comm
  --> e3 : ∑ i ∈ s, ∑ j ∈ s, ⟪w j i, w j i⟫ = ∑ y ∈ s, ∑ x ∈ s, ⟪w y x, w y x⟫
  have e4 : ∑ i ∈ s, ∑ j ∈ s, ⟪w j i, w i j⟫ = _ := sum_comm
  --> e4 : ∑ i ∈ s, ∑ j ∈ s, ⟪w j i, w i j⟫ = ∑ y ∈ s, ∑ x ∈ s, ⟪w y x, w x y⟫
  linarith

def ON (n : ℕ) (m : ℕ → Fn) : Prop := ∀ p < n, ∀ q < n, ip (m p) (m q) = if p = q then 1 else 0
namespace St
variable (Z : St)
theorem adj' (s f u w) : ⟪Z.a s f u, w⟫ = ⟪u, Z.c s f w⟫ := by rw [real_inner_comm, ← Z.adj, real_inner_comm]
theorem icc (s t f g u v) : ⟪Z.c s f u, Z.c t g v⟫ = (if s = t then ip f g else 0) * ⟪u, v⟫ - ⟪Z.a t g u, Z.a s f v⟫ := by
  rw [Z.adj, Z.ac]; inn; /-> ⊢ … - ⟪u, ((Z.c t) g) (((Z.a s) f) v)⟫ = (if s = t then (ip f) g else 0) * ⟪u, v⟫ - ⟪((Z.a t) g) u, ((Z.a s) f) v⟫ -/ rw [Z.adj']
theorem ca (s t f g u) : Z.c s f (Z.a t g u) = (if s = t then ip f g else 0) • u - Z.a t g (Z.c s f u) := by
  simp only [Z.ac, eq_comm (a := t), ip_comm g, sub_sub_cancel]
theorem aaa (r s t f g h u) : Z.a r f (Z.a s g (Z.a t h u)) = Z.a s g (Z.a t h (Z.a r f u)) := by
  rw [Z.aa r s, Z.aa r t f, map_neg, neg_neg]
theorem ccc (r s t f g h u) : Z.c r f (Z.c s g (Z.c t h u)) = Z.c s g (Z.c t h (Z.c r f u)) := by
  rw [Z.cc r s, Z.cc r t f, map_neg, neg_neg]
def hγ (f g : Fn) : ℝ := ∑ s, ⟪Z.c s f Z.Ψ, Z.c s g Z.Ψ⟫
def hΓ (f f' g g' : Fn) : ℝ := ∑ s, ∑ t, ⟪Z.c t f' (Z.c s f Z.Ψ), Z.c t g' (Z.c s g Z.Ψ)⟫
def CQ (m : ℕ → Fn) (s : Fin 2) (f : ℕ → ℕ → Fn) : Fock := ∑ t, Σ i ≺ 12, Σ j ≺ 12, Z.c t (f i j) (Z.a t (m j) (Z.a s (m i) Z.Ψ))
def Wv (s : Fin 2) (f : ℕ → ℕ → Fn) (i j : Fin 2 × ℕ) : Fock := if i.1 = s then Z.a j.1 (f i.2 j.2) Z.Ψ else 0
def Yv (m : ℕ → Fn) (s : Fin 2) (i : Fin 2 × ℕ) (f : ℕ → ℕ → Fn) : Fock := ∑ j ∈ univ ×ˢ range 12, Z.c j.1 (m j.2) (Z.Wv s f i j - Z.Wv s f j i)
def EX (m : ℕ → Fn) (f g : ℕ → ℕ → Fn) : ℝ := ∑ s, ∑ i ∈ univ ×ˢ range 12, ⟪Z.Yv m s i f, Z.Yv m s i g⟫
def B1 (m : ℕ → Fn) (f g : ℕ → ℕ → Fn) : ℝ := Σ i ≺ 12, Σ j ≺ 12, Σ k ≺ 12, Σ l ≺ 12, Z.Γ (m i ⊗ₜ m j) (m k ⊗ₜ m l) * ip (f i j) (g k l)
def B2 (o : ℕ → ℕ → ℝ) (f g : ℕ → ℕ → Fn) : ℝ := Σ i ≺ 12, Σ j ≺ 12, (1 / o i j + 1 / o j i) * (2 * Z.γ (f i j) (g i j) - Z.γ (f i j) (g j i))
def BQ (m : ℕ → Fn) (o : ℕ → ℕ → ℝ) (ν : ℝ) (f f' g g' : ℕ → ℕ → Fn) : ℝ := Z.B1 m f g + (1 + ν) * Z.EX m (f - f') (g - g') + (1 + 1 / ν) * Z.B2 o f' g'
def G0 (p q r s : Fn) : ℝ := ∑ a, ∑ b, ⟪Z.c a p (Z.a a q Z.Ψ), Z.c b r (Z.a b s Z.Ψ)⟫
def GA (p q r s : Fn) : ℝ := ∑ a, ∑ b, ⟪Z.c a p (Z.a b q Z.Ψ), Z.c a r (Z.a b s Z.Ψ)⟫
theorem EX_eq (m f g) : Z.EX m f g = Σ i ≺ 12, Σ j ≺ 12, Σ l ≺ 12, (2 * Z.G0 (m j) (f i j) (m l) (g i l) - Z.G0 (m j) (f i j) (m l) (g l i) - Z.G0 (m j) (f j i) (m l) (g i l) + Z.GA (m j) (f j i) (m l) (g l i)) := by
  simp only [EX, Yv, sum_product_right, Fin.sum_univ_two, sum_inner]; simp only [inner_sum, ← sum_add_distrib]
  refine sc' fun i => sc' fun j => sc' fun l => ?_
  --> i j l : ℕ  ⊢ (long)
  simp only [Wv, G0, GA, Fin.sum_univ_two, if_true, one_ne_zero, zero_ne_one, if_false]; inn
  simp only [map_zero, inner_zero_left, inner_zero_right]; ring
variable {m : ℕ → Fn} {o : ℕ → ℕ → ℝ} {ν : ℝ}
theorem boundQ (hm : ON 12 m) (ho : ∀ i < 12, ∀ j < 12, 0 < o i j) (h1 : ∀ i < 12, 2 * Σ j ≺ 12, o i j ≤ 1) (hν : 0 < ν) (f g) :
    ∑ s, ⟪Z.CQ m s f, Z.CQ m s f⟫ ≤ Z.BQ m o ν f g f g := by
  have k (s : Fin 2) := cubic (univ ×ˢ range 12) (fun i : Fin 2 × ℕ => Z.a i.1 (m i.2)) (fun i => Z.c i.1 (m i.2)) (fun _ => Z.adj _ _)
    (fun i hi j hj u => by
      --> s : Fin 2;  i : Fin 2 × ℕ;  hi : i ∈ univ ×ˢ range 12;  j : Fin 2 × ℕ;  hj : j ∈ univ ×ˢ range 12
      --> u : Fock
      --> ⊢ ((Z.a i.1) (m i.2)) (((Z.c j.1) (m j.2)) u) = (if i = j then 1 else 0) • u - ((Z.c j.1) (m j.2)) (((Z.a i.1) (m i.2)) u)
      rw [Z.ac, hm _ (by simpa using hi) _ (by simpa using hj)]; /-> ⊢ (if i.1 = j.1 then if i.2 = j.2 then 1 else 0 else 0) • u - … = (if i = j then 1 else 0) • u - ((Z.c j.1) (m j.2)) (((Z.a i.1) (m i.2)) u) -/ simp only [Prod.ext_iff, ite_and])
    (Z.Wv s f) (Z.Wv s (f - g)) (Z.Wv s g) (fun i j => by unfold Wv; split_ifs <;> simp) hν (fun i j => o i.2 j.2)
    (fun i hi j hj => ho _ (by simpa using hi) _ (by simpa using hj)) (fun i hi => by
      --> s : Fin 2;  i : Fin 2 × ℕ;  hi : i ∈ univ ×ˢ range 12  ⊢ ∑ j ∈ univ ×ˢ range 12, o i.2 j.2 ≤ 1
      have := h1 i.2 (by simpa using hi)
      --> this : 2 * ∑ j ∈ range 12, o i.2 j ≤ 1
      simp only [sum_product, Fin.sum_univ_two]; /-> ⊢ ∑ x ∈ range 12, o i.2 x + ∑ x ∈ range 12, o i.2 x ≤ 1 -/ linarith)
  have e (s) : ⟪Z.CQ m s f, Z.CQ m s f⟫ = ∑ t, Σ i ≺ 12, Σ j ≺ 12, ∑ r, Σ k ≺ 12, Σ l ≺ 12,
      (⟪Z.a t (m j) (Z.a s (m i) Z.Ψ), Z.a r (m l) (Z.a s (m k) Z.Ψ)⟫ * (if t = r then ip (f i j) (f k l) else 0) -
        ⟪Z.a r (m l) (Z.a s (m k) (Z.a t (f i j) Z.Ψ)), Z.a t (m j) (Z.a s (m i) (Z.a r (f k l) Z.Ψ))⟫) := by
    simp only [CQ, sum_inner]; simp only [inner_sum]
    --> ⊢ ∑ x, ∑ x_1 ∈ range 12, ∑ x_2 ∈ range 12, ∑ x_3, ∑ x_4 ∈ range 12, ∑ i ∈ range 12, ⟪((Z.c x) (f x_1 x_2)) (((Z.a x) (m x_2)) (((Z.a s) (m x_1)) Z.Ψ)), ((Z.c x_3) (f x_4 i)) (((Z.a x_3) (m i)) (((Z.a s) (m x_4)) Z.Ψ))⟫ = …
    refine sc' fun t => sc' fun i => sc' fun j => sc' fun r => sc' fun k => sc' fun l => ?_
    --> t : Fin 2;  i j : ℕ;  r : Fin 2;  k l : ℕ
    --> ⊢ ⟪((Z.c t) (f i j)) (((Z.a t) (m j)) (((Z.a s) (m i)) Z.Ψ)), ((Z.c r) (f k l)) (((Z.a r) (m l)) (((Z.a s) (m k)) Z.Ψ))⟫ = … - …
    rw [Z.icc, mul_comm, Z.aaa r t s (f k l), Z.aaa t r s (f i j)]; congr 1; /-> ⊢ ⟪…, ((Z.a r) (m l)) (((Z.a s) (m k)) (((Z.a t) (f i j)) Z.Ψ))⟫ = ⟪((Z.a r) (m l)) (((Z.a s) (m k)) (((Z.a t) (f i j)) Z.Ψ)), ((Z.a t) (m j)) (((Z.a s) (m i)) (((Z.a r) (f k l)) Z.Ψ))⟫ -/ exact real_inner_comm _ _
  have e2 : Z.B2 o g g = Σ i ≺ 12, Σ j ≺ 12, 1 / o i j * (Z.γ (g i j - g j i) (g i j - g j i) + Z.γ (g i j) (g i j) + Z.γ (g j i) (g j i)) := by
    have : Σ i ≺ 12, Σ j ≺ 12, 1 / o j i * (2 * Z.γ (g i j) (g i j) - Z.γ (g i j) (g j i)) = _ := sum_comm
    --> this : ∑ i ∈ range 12, ∑ j ∈ range 12, 1 / o j i * (2 * (Z.γ (g i j)) (g i j) - (Z.γ (g i j)) (g j i)) = ∑ y ∈ range 12, ∑ x ∈ range 12, 1 / o y x * (2 * (Z.γ (g x y)) (g x y) - (Z.γ (g x y)) (g y x))
    rw [← sub_eq_zero] at this ⊢; rw [← this]
    --> this : ∑ i ∈ range 12, ∑ j ∈ range 12, 1 / o j i * (2 * (Z.γ (g i j)) (g i j) - (Z.γ (g i j)) (g j i)) - ∑ y ∈ range 12, ∑ x ∈ range 12, 1 / o y x * (2 * (Z.γ (g x y)) (g x y) - (Z.γ (g x y)) (g y x)) = 0
    --> ⊢ Z.B2 o g g - … = ∑ i ∈ range 12, ∑ j ∈ range 12, 1 / o j i * (2 * (Z.γ (g i j)) (g i j) - (Z.γ (g i j)) (g j i)) - ∑ y ∈ range 12, ∑ x ∈ range 12, 1 / o y x * (2 * (Z.γ (g x y)) (g x y) - (Z.γ (g x y)) (g y x))
    simp only [B2, ← sum_sub_distrib]; refine sc' fun i => sc' fun j => ?_; lin; /-> i j : ℕ  ⊢ (1 / o i j + 1 / o j i) * … - 1 / o i j * ((Z.γ (g i j)) (g i j) - (Z.γ (g j i)) (g i j) - ((Z.γ (g i j)) (g j i) - (Z.γ (g j i)) (g j i)) + (Z.γ (g i j)) (g i j) + (Z.γ (g j i)) (g j i)) = 1 / o j i * (2 * (Z.γ (g i j)) (g i j) - (Z.γ (g i j)) (g j i)) - 1 / o i j * (2 * (Z.γ (g j i)) (g j i) - (Z.γ (g j i)) (g i j)) -/ ring
  have K := sum_le_sum fun s (_ : s ∈ univ) => k s
  rw [sum_add_distrib, ← mul_sum, ← mul_sum] at K
  rw [BQ, add_assoc, ← sub_le_iff_le_add']
  --> ⊢ ∑ s, ⟪Z.CQ m s f, Z.CQ m s f⟫ - Z.B1 m f f ≤ (1 + ν) * Z.EX m (f - g) (f - g) + (1 + 1 / ν) * Z.B2 o g g
  refine le_of_eq_of_le ?_ (K.trans_eq (congrArg₂ _ rfl (congrArg _ ?_))) <;> clear K k
  --> ⊢ … = ∑ i, -∑ i_1 ∈ univ ×ˢ range 12, ∑ j ∈ univ ×ˢ range 12, ∑ k ∈ univ ×ˢ range 12, ∑ l ∈ univ ×ˢ range 12, ⟪((Z.a l.1) (m l.2)) (((Z.a k.1) (m k.2)) (Z.Wv i f i_1 j)), ((Z.a j.1) (m j.2)) (((Z.a i_1.1) (m i_1.2)) (Z.Wv i f k l))⟫
  · simp only [e, B1, Γ_eq, Wv]
    simp only [sum_product, Fin.sum_univ_two, if_true, one_ne_zero, zero_ne_one, if_false, map_zero, inner_zero_left, inner_zero_right, sum_const_zero, add_zero, zero_add, sub_zero, zero_sub,
      mul_zero, sum_add_distrib, sum_sub_distrib, sum_neg_distrib, add_mul]; ring
  --> ⊢ ∑ i, ∑ i_1 ∈ univ ×ˢ range 12, ∑ j ∈ univ ×ˢ range 12, 1 / o i_1.2 j.2 * ⟪Z.Wv i g i_1 j - Z.Wv i g j i_1, Z.Wv i g i_1 j - Z.Wv i g j i_1⟫ = Z.B2 o g g
  · simp only [e2, γ_eq, Wv, sum_product_right, Fin.sum_univ_two, ← sum_add_distrib]
    refine sc' fun i => sc' fun j => ?_
    --> i j : ℕ  ⊢ (long)
    simp only [if_true, one_ne_zero, zero_ne_one, if_false, sub_zero, zero_sub, inner_neg_neg, inner_zero_left, map_sub, LinearMap.sub_apply]; ring

variable {n : ℕ} {G : ℕ → ℕ → ℝ}
theorem boundQG (hG : psd n G) (hs : ∀ i j, G i j = G j i) (hm : ON 12 m) (ho : ∀ i < 12, ∀ j < 12, 0 < o i j) (h1 : ∀ i < 12, 2 * Σ j ≺ 12, o i j ≤ 1) (hν : 0 < ν) (f g : ℕ → ℕ → ℕ → Fn) :
    0 ≤ Σ k ≺ n, Σ l ≺ n, G k l * (Z.BQ m o ν (f k) (g k) (f l) (g l) - ∑ s, ⟪Z.CQ m s (f k), Z.CQ m s (f l)⟫) := by
  let e (i j : ℕ) : (ℕ → ℕ → Fn) →ₗ[ℝ] Fn := ⟨⟨fun f => f i j, fun _ _ => rfl⟩, fun _ _ => rfl⟩
  obtain ⟨B, hB⟩ : ∃ B : Bil (ℕ → ℕ → Fn), ∀ f g, B f g = Z.B1 m f g - ∑ s, ⟪Z.CQ m s f, Z.CQ m s g⟫ := by
    refine ⟨Σ i ≺ 12, Σ j ≺ 12, Σ k ≺ 12, Σ l ≺ 12, Z.Γ (m i ⊗ₜ m j) (m k ⊗ₜ m l) • ip.compl₁₂ (e i j) (e k l) -
      ∑ s, gramOf (∑ t, Σ i ≺ 12, Σ j ≺ 12, (Z.c t).flip (Z.a t (m j) (Z.a s (m i) Z.Ψ)) ∘ₗ e i j), fun f g => ?_⟩
    --> f g : ℕ → ℕ → Space → ℝ
    --> ⊢ ((∑ i ∈ range 12, ∑ j ∈ range 12, ∑ k ∈ range 12, ∑ l ∈ range 12, (Z.Γ (m i ⊗ₜ[ℝ] m j)) (m k ⊗ₜ[ℝ] m l) • LinearMap.compl₁₂ ip (e i j) (e k l) - ∑ s, gramOf (∑ t, ∑ i ∈ range 12, ∑ j ∈ range 12, (Z.c t).flip (((Z.a t) (m j)) (((Z.a s) (m i)) Z.Ψ)) ∘ₗ e i j)) f) g = …
    lin; simp only [gramOf_apply, LinearMap.sum_apply]; /-> ⊢ ∑ x ∈ range 12, ∑ x_1 ∈ range 12, ∑ x_2 ∈ range 12, ∑ x_3 ∈ range 12, (Z.Γ (m x ⊗ₜ[ℝ] m x_1)) (m x_2 ⊗ₜ[ℝ] m x_3) * ((LinearMap.compl₁₂ ip (e x x_1) (e x_2 x_3)) f) g - ∑ d, ⟪∑ x, ∑ x_1 ∈ range 12, ∑ d_1 ∈ range 12, ((Z.c x).flip (((Z.a x) (m d_1)) (((Z.a d) (m x_1)) Z.Ψ)) ∘ₗ e x_1 d_1) f, ∑ x, ∑ x_1 ∈ range 12, ∑ d_1 ∈ range 12, ((Z.c x).flip (((Z.a x) (m d_1)) (((Z.a d) (m x_1)) Z.Ψ)) ∘ₗ e x_1 d_1) g⟫ = … -/ rfl
  obtain ⟨C, hC⟩ : ∃ B : Bil (ℕ → ℕ → Fn), ∀ f g, B f g = Z.B2 o f g :=
    ⟨Σ i ≺ 12, Σ j ≺ 12, (1 / o i j + 1 / o j i) • ((2:ℝ) • Z.γ.compl₁₂ (e i j) (e i j) - Z.γ.compl₁₂ (e i j) (e j i)), fun f g => by lin; /-> f g : ℕ → ℕ → Space → ℝ  ⊢ ∑ x ∈ range 12, ∑ x_1 ∈ range 12, (1 / o x x_1 + 1 / o x_1 x) * (2 * ((LinearMap.compl₁₂ Z.γ (e x x_1) (e x x_1)) f) g - ((LinearMap.compl₁₂ Z.γ (e x x_1) (e x_1 x)) f) g) = Z.B2 o f g -/ rfl⟩
  obtain ⟨A, hA⟩ : ∃ B : Bil (ℕ → ℕ → Fn), ∀ f g, B f g = Z.EX m f g := by
    have w (s i j) : ∃ L : (ℕ → ℕ → Fn) →ₗ[ℝ] Fock, ∀ f, Z.Wv s f i j = L f := by
      unfold Wv; split_ifs; /-> h✝ : i.1 = s  ⊢ ∃ L, ∀ (f : ℕ → ℕ → Space → ℝ), ((Z.a j.1) (f i.2 j.2)) Z.Ψ = L f -/ exacts [⟨(Z.a j.1).flip Z.Ψ ∘ₗ e i.2 j.2, fun _ => rfl⟩, ⟨0, fun _ => rfl⟩]
    choose L hL using w
    --> L : Fin 2 → Fin 2 × ℕ → Fin 2 × ℕ → (ℕ → ℕ → Space → ℝ) →ₗ[ℝ] Fock
    --> hL : ∀ (s : Fin 2) (i j : Fin 2 × ℕ) (f : ℕ → ℕ → Space → ℝ), Z.Wv s f i j = (L s i j) f
    exact ⟨∑ s, ∑ i ∈ univ ×ˢ range 12, gramOf (∑ j ∈ univ ×ˢ range 12, Z.c j.1 (m j.2) ∘ₗ (L s i j - L s j i)), fun f g => by
      --> f g : ℕ → ℕ → Space → ℝ
      --> ⊢ ((∑ s, ∑ i ∈ univ ×ˢ range 12, gramOf (∑ j ∈ univ ×ˢ range 12, (Z.c j.1) (m j.2) ∘ₗ (L s i j - L s j i))) f) g = Z.EX m f g
      simp only [gramOf_apply, LinearMap.sum_apply, EX, Yv, hL, LinearMap.comp_apply, LinearMap.sub_apply]⟩
  obtain ⟨T, hT⟩ : ∃ T : Bil ((ℕ → ℕ → Fn) × (ℕ → ℕ → Fn)), ∀ f g, T f g = Z.BQ m o ν f.1 f.2 g.1 g.2 - ∑ s, ⟪Z.CQ m s f.1, Z.CQ m s g.1⟫ := by
    let a := LinearMap.fst ℝ (ℕ → ℕ → Fn) (ℕ → ℕ → Fn)
    let b := LinearMap.snd ℝ (ℕ → ℕ → Fn) (ℕ → ℕ → Fn)
    refine ⟨B.compl₁₂ a a + (1 + ν) • A.compl₁₂ (a - b) (a - b) + (1 + 1 / ν) • C.compl₁₂ b b, fun f g => ?_⟩
    --> f g : (ℕ → ℕ → Space → ℝ) × (ℕ → ℕ → Space → ℝ)
    --> ⊢ ((LinearMap.compl₁₂ B a a + (1 + ν) • LinearMap.compl₁₂ A (a - b) (a - b) + (1 + 1 / ν) • LinearMap.compl₁₂ C b b) f) g = …
    show B f.1 g.1 + (1 + ν) * A (f.1 - f.2) (g.1 - g.2) + (1 + 1 / ν) * C f.2 g.2 = _
    --> ⊢ (B f.1) g.1 + (1 + ν) * (A (f.1 - f.2)) (g.1 - g.2) + (1 + 1 / ν) * (C f.2) g.2 = …
    rw [hA, hB, hC, BQ]; /-> ⊢ Z.B1 m f.1 g.1 - ∑ s, ⟪Z.CQ m s f.1, Z.CQ m s g.1⟫ + (1 + ν) * Z.EX m (f.1 - f.2) (g.1 - g.2) + (1 + 1 / ν) * Z.B2 o f.2 g.2 = Z.B1 m f.1 g.1 + (1 + ν) * Z.EX m (f.1 - f.2) (g.1 - g.2) + (1 + 1 / ν) * Z.B2 o f.2 g.2 - ∑ s, ⟪Z.CQ m s f.1, Z.CQ m s g.1⟫ -/ ring
  simpa only [hT] using psd_bil hG hs T (fun f => by rw [hT]; exact sub_nonneg.2 (Z.boundQ hm ho h1 hν _ _)) fun k => (f k, g k)

def X (s : Fin 2) (i j n : Fn) : Fock := ∑ t, Z.a t j (Z.a s i (Z.c t n Z.Ψ))
def X' (s : Fin 2) (i j n : Fn) : Fock := ∑ t, Z.a t n (Z.c s i (Z.c t j Z.Ψ))
def KP (i j n k l p : Fn) : ℝ := 2 * (ip i k * ip j l * Z.hγ n p) - ip j k * ip i l * Z.hγ n p + 2 * (ip i k * Z.hΓ n l j p) - ip j k * Z.hΓ n l i p
  - ip j l * Z.hΓ n k p i - ip i l * Z.hΓ n k j p + ip n p * Z.hΓ k l i j
theorem iaa (s t f g u v) : ⟪Z.a s f u, Z.a t g v⟫ = (if s = t then ip f g else 0) * ⟪u, v⟫ - ⟪Z.c t g u, Z.c s f v⟫ := by
  rw [Z.icc]; simp only [eq_comm (a := t), ip_comm g]; /-> ⊢ ⟪((Z.a s) f) u, ((Z.a t) g) v⟫ = … - ((if s = t then (ip f) g else 0) * ⟪u, v⟫ - ⟪((Z.a s) f) u, ((Z.a t) g) v⟫) -/ ring
theorem anti (i j n k l p) : ∑ s, (⟪Z.X s i j n, Z.X s k l p⟫ + ⟪Z.X' s i j n, Z.X' s k l p⟫) = Z.KP i j n k l p := by
  have e (s t r) : ⟪Z.a t j (Z.a s i (Z.c t n Z.Ψ)), Z.a r l (Z.a s k (Z.c r p Z.Ψ))⟫ = -⟪Z.a t n (Z.c s i (Z.c t j Z.Ψ)), Z.a r p (Z.c s k (Z.c r l Z.Ψ))⟫
      + ((if t = r then ip j l else 0) * ip i k - (if t = s then ip j k else 0) * (if r = s then ip i l else 0)) * ⟪Z.c t n Z.Ψ, Z.c r p Z.Ψ⟫
      + ip i k * ⟪Z.c r l (Z.c t n Z.Ψ), Z.c r p (Z.c t j Z.Ψ)⟫ - (if t = s then ip j k else 0) * ⟪Z.c r l (Z.c t n Z.Ψ), Z.c r p (Z.c s i Z.Ψ)⟫
      - (if t = r then ip j l else 0) * ⟪Z.c s k (Z.c t n Z.Ψ), Z.c s i (Z.c r p Z.Ψ)⟫ - (if r = s then ip i l else 0) * ⟪Z.c s k (Z.c t n Z.Ψ), Z.c r p (Z.c t j Z.Ψ)⟫
      + (if t = r then ip n p else 0) * ⟪Z.c r l (Z.c s k Z.Ψ), Z.c t j (Z.c s i Z.Ψ)⟫ := by
    rw [Z.iaa t r j l, Z.iaa t r n p, Z.ca r s l i, Z.ca t s j k]; inn
    rw [Z.iaa s s i k, Z.iaa s s i k, ip_comm l i, if_pos rfl, real_inner_comm (Z.c s k (Z.c r l Z.Ψ)), real_inner_comm (Z.c t n (Z.c s k _)), Z.ccc t s r n, Z.ccc r s t p,
      Z.cc t r j p Z.Ψ, Z.cc r s p i Z.Ψ, Z.cc r s l k Z.Ψ, Z.cc t s j i Z.Ψ]
    inn; rw [Z.adj' s i, ← Z.adj s k]; ring
  simp only [X, X', KP, hγ, hΓ, inner_sum, sum_inner, e]
  simp only [Fin.sum_univ_two, if_true, one_ne_zero, zero_ne_one, if_false]; ring

theorem gram2 (hG : psd n G) (v : ℕ → Fin 2 → Fock) : 0 ≤ Σ k ≺ n, Σ l ≺ n, G k l * ∑ s, ⟪v k s, v l s⟫ := by
  simp only [Fin.sum_univ_two, mul_add, sum_add_distrib]
  --> ⊢ 0 ≤ ∑ x ∈ range n, ∑ x_1 ∈ range n, G x x_1 * ⟪v x 0, v x_1 0⟫ + ∑ x ∈ range n, ∑ x_1 ∈ range n, G x x_1 * ⟪v x 1, v x_1 1⟫
  exact add_nonneg (Fock.sum_inner_nonneg hG _) (Fock.sum_inner_nonneg hG _)
def T3 : Finset (ℕ × ℕ × ℕ) := range 12 ×ˢ range 12 ×ˢ range 12
/-- The cost of the couplings to the orbitals outside the active space. -/
theorem cubicG (hG : psd n G) (hs : ∀ i j, G i j = G j i) (hm : ON 12 m) (ho : ∀ i < 12, ∀ j < 12, 0 < o i j) (h1 : ∀ i < 12, 2 * Σ j ≺ 12, o i j ≤ 1)
    {η : ℝ} (hη : 0 < η) (hν : 0 < ν) (f g : ℕ → ℕ → ℕ → Fn) (U : ℕ → ℕ × ℕ × ℕ → ℝ) (O O' : ℕ → Fn) (hO : ∀ k < n, O k = Σ l ≺ n, G k l • O' l) :
    2 * Σ k ≺ n, ∑ x ∈ T3, U k x * (2 * ip (m x.2.2) (m x.2.1) * Z.γ (O k) (m x.1) - ip (m x.2.2) (m x.1) * Z.γ (O k) (m x.2.1)) ≤
    Σ k ≺ n, Σ l ≺ n, G k l * Z.γ (O' k) (O' l)
    + 2 * Σ k ≺ n, (Σ i ≺ 12, Σ j ≺ 12, Z.Γ (O k ⊗ₜ f k i j) (m i ⊗ₜ m j) + ∑ x ∈ T3, U k x * Z.Γ (O k ⊗ₜ m x.2.2) (m x.1 ⊗ₜ m x.2.1))
    + (1 + η) * Σ k ≺ n, Σ l ≺ n, G k l * Z.BQ m o ν (f k) (g k) (f l) (g l)
    + (1 + 1 / η) * Σ k ≺ n, Σ l ≺ n, G k l * ∑ x ∈ T3, ∑ y ∈ T3, U k x * U l y * Z.KP (m x.1) (m x.2.1) (m x.2.2) (m y.1) (m y.2.1) (m y.2.2) := by
  obtain ⟨P, hP⟩ : ∃ P : ℕ → Fin 2 → Fock, ∀ k s, P k s = ∑ x ∈ T3, U k x • Z.X s (m x.1) (m x.2.1) (m x.2.2) := ⟨_, fun _ _ => rfl⟩
  have a1 := Z.boundQG hG hs hm ho h1 hν f g
  --> a1 : 0 ≤ ∑ k ∈ range n, ∑ l ∈ range n, G k l * (Z.BQ m o ν (f k) (g k) (f l) (g l) - ∑ s, ⟪Z.CQ m s (f k), Z.CQ m s (f l)⟫)
  have a2 : 0 ≤ Σ k ≺ n, Σ l ≺ n, G k l * (∑ x ∈ T3, ∑ y ∈ T3, U k x * U l y * Z.KP (m x.1) (m x.2.1) (m x.2.2) (m y.1) (m y.2.1) (m y.2.2) - ∑ s, ⟪P k s, P l s⟫) := by
    refine (gram2 hG fun k s => ∑ x ∈ T3, U k x • Z.X' s (m x.1) (m x.2.1) (m x.2.2)).trans_eq (sc' fun k => sc' fun l => ?_)
    --> k l : ℕ
    --> ⊢ G k l * ∑ s, ⟪∑ x ∈ T3, U k x • Z.X' s (m x.1) (m x.2.1) (m x.2.2), ∑ x ∈ T3, U l x • Z.X' s (m x.1) (m x.2.1) (m x.2.2)⟫ = …
    congr 1
    --> ⊢ … = … - ∑ s, ⟪P k s, P l s⟫
    simp only [← Z.anti, hP, Fin.sum_univ_two, sum_inner]
    simp only [inner_sum, ← sum_add_distrib, ← sum_sub_distrib, real_inner_smul_left, real_inner_smul_right]
    exact sc' fun _ => sc' fun _ => by ring
  have e (w k) : Σ i ≺ 12, Σ j ≺ 12, Z.Γ (w ⊗ₜ f k i j) (m i ⊗ₜ m j) + ∑ x ∈ T3, U k x * Z.Γ (w ⊗ₜ m x.2.2) (m x.1 ⊗ₜ m x.2.1) =
      ∑ x ∈ T3, U k x * (2 * ip (m x.2.2) (m x.2.1) * Z.γ w (m x.1) - ip (m x.2.2) (m x.1) * Z.γ w (m x.2.1)) + ∑ s, ⟪Z.a s w Z.Ψ, Z.CQ m s (f k) + P k s⟫ := by
    have e1 : Σ i ≺ 12, Σ j ≺ 12, Z.Γ (w ⊗ₜ f k i j) (m i ⊗ₜ m j) = ∑ s, ⟪Z.a s w Z.Ψ, Z.CQ m s (f k)⟫ := by
      simp only [CQ, inner_sum, ← Z.adj', Γ_eq]; /-> ⊢ ∑ x ∈ range 12, ∑ x_1 ∈ range 12, ∑ s, ∑ t, ⟪((Z.a t) (f k x x_1)) (((Z.a s) w) Z.Ψ), ((Z.a t) (m x_1)) (((Z.a s) (m x)) Z.Ψ)⟫ = ∑ s, ∑ x, ∑ x_1 ∈ range 12, ∑ x_2 ∈ range 12, ⟪((Z.a x) (f k x_1 x_2)) (((Z.a s) w) Z.Ψ), ((Z.a x) (m x_2)) (((Z.a s) (m x_1)) Z.Ψ)⟫ -/ simp only [Fin.sum_univ_two, sum_add_distrib]
    simp only [inner_add_right, sum_add_distrib, e1]; rw [add_left_comm]; congr 1
    --> ⊢ … = … + ∑ x, ⟪((Z.a x) w) Z.Ψ, P k x⟫
    simp only [hP, inner_sum]; rw [sum_comm, ← sum_add_distrib]; refine sc' fun x => ?_
    --> x : ℕ × ℕ × ℕ  ⊢ … = … + ∑ x_1, ⟪((Z.a x_1) w) Z.Ψ, U k x • Z.X x_1 (m x.1) (m x.2.1) (m x.2.2)⟫
    simp only [Γ_eq, γ_eq, X, Z.adj' _ (m x.2.2), Z.ca]; inn
    simp only [Fin.sum_univ_two, if_true, one_ne_zero, zero_ne_one, if_false]; ring
  simp only [e, sum_add_distrib]
  --> ⊢ … ≤ … + 2 * (∑ k ∈ range n, ∑ x ∈ T3, U k x * (2 * (ip (m x.2.2)) (m x.2.1) * (Z.γ (O k)) (m x.1) - (ip (m x.2.2)) (m x.1) * (Z.γ (O k)) (m x.2.1)) + ∑ x ∈ range n, ∑ s, ⟪((Z.a s) (O x)) Z.Ψ, Z.CQ m s (f x) + P x s⟫) + … + …
  obtain ⟨Q, hQ⟩ : ∃ Q : ℕ → Fin 2 → Fock, ∀ k s, Z.CQ m s (f k) = Q k s := ⟨_, fun _ _ => rfl⟩
  simp only [hQ] at a1 ⊢
  --> a1 : 0 ≤ ∑ x ∈ range n, ∑ x_1 ∈ range n, G x x_1 * (Z.BQ m o ν (f x) (g x) (f x_1) (g x_1) - ∑ x_2, ⟪Q x x_2, Q x_1 x_2⟫)
  --> ⊢ … ≤ … + 2 * (… + ∑ x ∈ range n, ∑ x_1, ⟪((Z.a x_1) (O x)) Z.Ψ, Q x x_1 + P x x_1⟫) + … + …
  have e2 : Σ k ≺ n, ∑ s, ⟪Z.a s (O k) Z.Ψ, Q k s + P k s⟫ = Σ k ≺ n, Σ l ≺ n, G k l * ∑ s, ⟪Q k s + P k s, Z.a s (O' l) Z.Ψ⟫ := sc fun k hk => by
    --> k : ℕ;  hk : k < n
    --> ⊢ ∑ s, ⟪((Z.a s) (O k)) Z.Ψ, Q k s + P k s⟫ = ∑ l ∈ range n, G k l * ∑ s, ⟪Q k s + P k s, ((Z.a s) (O' l)) Z.Ψ⟫
    simp only [hO k hk, real_inner_comm (Q k _ + P k _)]; lin; simp only [inner_sum, real_inner_smul_right]; /-> ⊢ ∑ x, ∑ x_1 ∈ range n, G k x_1 * ⟪Q k x + P k x, ((Z.a x) (O' x_1)) Z.Ψ⟫ = … -/ sums
  have e3 : Σ k ≺ n, Σ l ≺ n, G k l * ∑ s, ⟪Q k s + P k s, Z.a s (O' l) Z.Ψ⟫ = Σ k ≺ n, Σ l ≺ n, G k l * ∑ s, ⟪Z.a s (O' k) Z.Ψ, Q l s + P l s⟫ :=
    pull2 (sc' fun k => sc' fun l => by rw [hs]; congr 1; /-> k l : ℕ  ⊢ ∑ s, ⟪Q l s + P l s, ((Z.a s) (O' k)) Z.Ψ⟫ = ∑ s, ⟪((Z.a s) (O' k)) Z.Ψ, Q l s + P l s⟫ -/ exact sc' fun _ => real_inner_comm _ _)
  have a3 := gram2 hG fun k s => Z.a s (O' k) Z.Ψ + (Q k s + P k s)
  --> a3 : 0 ≤ ∑ k ∈ range n, ∑ l ∈ range n, G k l * ∑ s, ⟪((Z.a s) (O' k)) Z.Ψ + (Q k s + P k s), ((Z.a s) (O' l)) Z.Ψ + (Q l s + P l s)⟫
  have a4 : 0 ≤ Σ k ≺ n, Σ l ≺ n, (η * (G k l * ∑ s, ⟪Q k s, Q l s⟫) + 1 / η * (G k l * ∑ s, ⟪P k s, P l s⟫) - G k l * ∑ s, (⟪Q k s, P l s⟫ + ⟪P k s, Q l s⟫)) := by
    refine (div_nonneg (gram2 hG fun k s => η • Q k s - P k s) hη.le).trans_eq ?_
    --> ⊢ (∑ k ∈ range n, ∑ l ∈ range n, G k l * ∑ s, ⟪η • Q k s - P k s, η • Q l s - P l s⟫) / η = …
    simp only [sum_div]; refine sc' fun k => sc' fun l => ?_
    --> k l : ℕ  ⊢ (G k l * …) / η = … - …
    simp only [Fin.sum_univ_two]; inn; field_simp; /-> ⊢ G k l * (η * (η * ⟪Q k 0, Q l 0⟫ - ⟪P k 0, Q l 0⟫) - (η * ⟪Q k 0, P l 0⟫ - ⟪P k 0, P l 0⟫) + (η * (η * ⟪Q k 1, Q l 1⟫ - ⟪P k 1, Q l 1⟫) - (η * ⟪Q k 1, P l 1⟫ - ⟪P k 1, P l 1⟫))) = G k l * (η ^ 2 * (⟪Q k 0, Q l 0⟫ + ⟪Q k 1, Q l 1⟫) + (⟪P k 0, P l 0⟫ + ⟪P k 1, P l 1⟫) - η * (⟪Q k 0, P l 0⟫ + ⟪P k 0, Q l 0⟫ + (⟪Q k 1, P l 1⟫ + ⟪P k 1, Q l 1⟫))) -/ ring
  have b1 := mul_nonneg (show 0 ≤ 1 + η by positivity) a1
  --> b1 : 0 ≤ (1 + η) * ∑ x ∈ range n, ∑ x_1 ∈ range n, G x x_1 * (Z.BQ m o ν (f x) (g x) (f x_1) (g x_1) - ∑ x_2, ⟪Q x x_2, Q x_1 x_2⟫)
  have b2 := mul_nonneg (show 0 ≤ 1 + 1 / η by positivity) a2
  --> b2 : 0 ≤ (1 + 1 / η) * ∑ k ∈ range n, ∑ l ∈ range n, G k l * (∑ x ∈ T3, ∑ y ∈ T3, U k x * U l y * Z.KP (m x.1) (m x.2.1) (m x.2.2) (m y.1) (m y.2.1) (m y.2.2) - ∑ s, ⟪P k s, P l s⟫)
  rw [e2]
  --> ⊢ … ≤ … + 2 * (… + ∑ k ∈ range n, ∑ l ∈ range n, G k l * ∑ s, ⟪Q k s + P k s, ((Z.a s) (O' l)) Z.Ψ⟫) + … + …
  simp only [Z.γ_eq (O' _), inner_add_left, inner_add_right, sum_add_distrib, mul_add (G _ _), mul_sub (G _ _), sum_sub_distrib, ← mul_sum _ _ η, ← mul_sum _ _ (1 / η)] at b1 b2 a3 a4 e3 ⊢
  --> b1 : 0 ≤ (1 + η) * (∑ x ∈ range n, ∑ x_1 ∈ range n, G x x_1 * … - ∑ x ∈ range n, ∑ x_1 ∈ range n, G x x_1 * ∑ x_2, ⟪Q x x_2, Q x_1 x_2⟫)
  --> b2 : 0 ≤ (1 + 1 / η) * (∑ x ∈ range n, ∑ x_1 ∈ range n, G x x_1 * ∑ x_2 ∈ T3, ∑ y ∈ T3, U x x_2 * U x_1 y * Z.KP (m x_2.1) (m x_2.2.1) (m x_2.2.2) (m y.1) (m y.2.1) (m y.2.2) - ∑ x ∈ range n, ∑ x_1 ∈ range n, G x x_1 * ∑ s, ⟪P x s, P x_1 s⟫)
  --> a4 : 0 ≤ η * ∑ i ∈ range n, ∑ i_1 ∈ range n, G i i_1 * ∑ s, ⟪Q i s, Q i_1 s⟫ + 1 / η * ∑ i ∈ range n, ∑ i_1 ∈ range n, G i i_1 * ∑ s, ⟪P i s, P i_1 s⟫ - (∑ x ∈ range n, ∑ x_1 ∈ range n, G x x_1 * ∑ x_2, ⟪Q x x_2, P x_1 x_2⟫ + ∑ x ∈ range n, ∑ x_1 ∈ range n, G x x_1 * ∑ x_2, ⟪P x x_2, Q x_1 x_2⟫)
  --> e3 : ∑ x ∈ range n, ∑ x_1 ∈ range n, G x x_1 * ∑ x_2, ⟪Q x x_2, ((Z.a x_2) (O' x_1)) Z.Ψ⟫ + ∑ x ∈ range n, ∑ x_1 ∈ range n, G x x_1 * ∑ x_2, ⟪P x x_2, ((Z.a x_2) (O' x_1)) Z.Ψ⟫ = ∑ x ∈ range n, ∑ x_1 ∈ range n, G x x_1 * ∑ x_2, ⟪((Z.a x_2) (O' x)) Z.Ψ, Q x_1 x_2⟫ + ∑ x ∈ range n, ∑ x_1 ∈ range n, G x x_1 * ∑ x_2, ⟪((Z.a x_2) (O' x)) Z.Ψ, P x_1 x_2⟫
  --> ⊢ … ≤ ∑ x ∈ range n, ∑ x_1 ∈ range n, G x x_1 * ∑ s, ⟪((Z.a s) (O' x)) Z.Ψ, ((Z.a s) (O' x_1)) Z.Ψ⟫ + 2 * (… + (∑ x ∈ range n, ∑ x_1 ∈ range n, G x x_1 * ∑ x_2, ⟪Q x x_2, ((Z.a x_2) (O' x_1)) Z.Ψ⟫ + ∑ x ∈ range n, ∑ x_1 ∈ range n, G x x_1 * ∑ x_2, ⟪P x x_2, ((Z.a x_2) (O' x_1)) Z.Ψ⟫)) + … + …
  linarith
end St
end S
end
end

-- Module Mode
def Mode.Facts : Prop :=
  (((12 : ℕ) ≤ (Numerics.«nM»)) ∧ ((Numerics.«na») ≤ (Numerics.«nD»))) ∧
  (∀ «i» : ℕ, «i» < (Numerics.«nM») → ((0 : ℝ) < (Numerics.«MW» «i» «i»))) ∧
  (∀ «p» : ℕ, «p» < (Numerics.«nM») → (∀ «q» : ℕ, «q» < (Numerics.«nM») → (((Numerics.«ir» «p») = (Numerics.«ir» «q»)) ∨ ((Numerics.«MU» «p» «q») = (0 : ℝ))))) ∧
  (∀ «h» : ℕ, «h» < (4 : ℕ) → (∀ «k» : ℕ, «k» < (Numerics.«na») → ((((«h» % (2 : ℕ)) = (1 : ℕ)) ∧ ((Numerics.«dx» «k») = (0 : ℝ))) ∨ ((((2 : ℕ) ≤ «h») ∧ ((Numerics.«dy» «k») = (0 : ℝ))) ∨ (((Numerics.«mw» «h» «k») < (Numerics.«nM»)) ∧ (((Numerics.«ir» (Numerics.«mw» «h» «k»)) = «h») ∧ (∀ «l» : ℕ, «l» < (Numerics.«nD») → ((Numerics.«mb» (Numerics.«mw» «h» «k») «l») = (if («l» = «k») then ((1 : ℝ)) else (0 : ℝ)))))))))) ∧
  True
section
noncomputable section
namespace S
open Finset Numerics QM
theorem ir_lt (p) : ir p < 4 := Nat.mod_lt _ (by norm_num)
theorem ir2_lt (p q) : ir2 p q < 4 := x4_lt _ _
theorem ir2_comm (p q) : ir2 p q = ir2 q p := x4_comm _ _
def bb (p : ℕ) : Fn := Σ k ≺ nD, mb p k • D (ir p) k
def md (p : ℕ) : Fn := Σ q ≺ nM, MU p q • bb q
variable (E : Dict.Facts) (F : Mode.Facts) {h k p : ℕ}
include F in
theorem md_eq (hp : p < nM) : md p = Σ k ≺ nD, mc p k • D (ir p) k := by
  simp only [md, bb, mc, sum_smul, smul_sum, smul_smul]
  --> ⊢ ∑ q ∈ range nM, ∑ x ∈ range nD, (MU p q * mb q x) • D (ir q) x = ∑ k ∈ range nD, ∑ i ∈ range nM, (MU p i * mb i k) • D (ir p) k
  refine pull2 (sc' fun k => sc fun q hq => ?_)
  --> k q : ℕ;  hq : q < nM  ⊢ (MU p q * mb q k) • D (ir q) k = (MU p q * mb q k) • D (ir p) k
  rcases F.2.2.1 p hp q hq with e | e <;> simp [e]
include E F
theorem md_on : ON nM md := by
  have t (p) : Trial (bb p) := comb_mem (V := trialS) (fun k hk => D_trial E hk) _
  have o := orbitals_of_gramSchmidt (M := nM) (n := nM) (b := bb) (U := MU) (fun p _ => t p) MS mX MW (fun p _ q _ => by
    --> p : ℕ;  x✝¹ : p < nM;  q : ℕ;  x✝ : q < nM  ⊢ ∫ (y : Space), bb p y * bb q y = MS p q
    rw [← ip_eq (t p).rapid (t q).rapid]; unfold bb; lin
    --> ⊢ ∑ x ∈ range nD, mb q x * ∑ x_1 ∈ range nD, mb p x_1 * (ip (D (ir p) x_1)) (D (ir q) x) = MS p q
    rw [sc fun l hl => by rw [sc fun k hk => by rw [ip_DD E (ir_lt _) (ir_lt _) hk hl]]]
    --> ⊢ (∑ i ∈ range nD, mb q i * ∑ i_1 ∈ range nD, mb p i_1 * if ir p = ir q then DS (ir p) i_1 i else 0) = MS p q
    unfold MS MB; split_ifs with e
    --> e : ir p = ir q
    --> ⊢ ∑ x ∈ range nD, mb q x * ∑ x_1 ∈ range nD, mb p x_1 * DS (ir p) x_1 x = ∑ k ∈ range nD, mb p k * ∑ l ∈ range nD, mb q l * DS (ir q) k l
    · rw [e]; /-> ⊢ ∑ x ∈ range nD, mb q x * ∑ x_1 ∈ range nD, mb p x_1 * DS (ir q) x_1 x = … -/ sums
    --> e : ¬ir p = ir q  ⊢ ∑ x ∈ range nD, mb q x * ∑ x ∈ range nD, mb p x * 0 = 0
    · simp) (fun _ _ _ _ => by rw [MW]) (fun _ _ => by rw [MU]) F.2.1
  --> o : Orbitals nM (combine nM bb MU)
  have e : combine nM bb MU = md := by ext; /-> x✝¹ : ℕ;  x✝ : Space  ⊢ combine nM bb MU x✝¹ x✝ = md x✝¹ x✝ -/ simp [combine, md]
  rw [e] at o
  --> o : Orbitals nM md
  exact fun p hp q hq => (ip_eq (o.1 p hp).rapid (o.1 q hq).rapid).trans (o.2 p hp q hq)
theorem md_on12 : ON 12 md := fun p hp q hq => md_on E F p (hp.trans_le F.1.1) q (hq.trans_le F.1.1)
theorem ip_Dm (hh : h < 4) (hk : k < nD) (hp : p < nM) : ip (D h k) (md p) = if h = ir p then Sm k p else 0 := by
  rw [md_eq F hp]; lin; rw [sc fun l hl => by rw [ip_DD E hh (ir_lt _) hk hl]]; /-> ⊢ (∑ i ∈ range nD, mc p i * if h = ir p then DS h k i else 0) = if h = ir p then Sm k p else 0 -/ split_ifs with e <;> simp [e, Sm]
theorem D_span (hh : h < 4) (hk : k < na) : D h k = Σ p ≺ nM, (if h = ir p then Sm k p else 0) • md p := by
  rw [sc fun p hp => by rw [← ip_Dm E F hh (hk.trans_le F.1.2) hp]]
  --> ⊢ D h k = ∑ i ∈ range nM, (ip (D h k)) (md i) • md i
  rcases F.2.2.2.1 h hh k hk with ⟨a, b⟩ | ⟨a, b⟩ | ⟨a, b, c⟩
  --> a : h % 2 = 1;  b : dx k = 0
  · have : D h k = 0 := by interval_cases h <;> simp [D, sy, pg, b, sum_range_succ, chi] at a ⊢
    simp [this]
  --> a : 2 ≤ h;  b : dy k = 0
  · have : D h k = 0 := by interval_cases h <;> simp [D, sy, pg, b, sum_range_succ, chi]
    simp [this]
  --> a : mw h k < nM;  b : ir (mw h k) = h;  c : ∀ l < nD, mb (mw h k) l = if l = k then 1 else 0
  have : D h k = bb (mw h k) := by rw [bb, sc fun l hl => by rw [c l hl]]; /-> ⊢ D h k = ∑ i ∈ range nD, (if i = k then 1 else 0) • D (ir (mw h k)) i -/ simp [b, hk.trans_le F.1.2]
  rw [this]; generalize mw h k = w at a
  --> w : ℕ;  a : w < nM  ⊢ bb w = ∑ i ∈ range nM, (ip (bb w)) (md i) • md i
  have e : (Matrix.of fun i j : Fin nM => MU i j) * (Matrix.of fun i j : Fin nM => ip (bb i) (md j)) = 1 := by
    ext i j
    --> i j : Fin nM
    --> ⊢ ((Matrix.of fun i j => MU ↑i ↑j) * Matrix.of fun i j => (ip (bb ↑i)) (md ↑j)) i j = 1 i j
    have := md_on E F i i.2 j j.2
    --> this : (ip (md ↑i)) (md ↑j) = if ↑i = ↑j then 1 else 0
    nth_rw 1 [md] at this; lin at this
    --> this : ∑ x ∈ range nM, MU (↑i) x * (ip (bb x)) (md ↑j) = if ↑i = ↑j then 1 else 0
    simpa [Matrix.mul_apply, Matrix.one_apply, sum_range, Fin.ext_iff] using this
  have e2 (q) (hq : q < nM) : Σ p ≺ nM, ip (bb w) (md p) * MU p q = if w = q then 1 else 0 := by
    simpa [Matrix.mul_apply, Matrix.one_apply, sum_range] using Matrix.ext_iff.2 (mul_eq_one_comm.1 e) ⟨w, a⟩ ⟨q, hq⟩
  trans Σ q ≺ nM, (Σ p ≺ nM, ip (bb w) (md p) * MU p q) • bb q
  --> ⊢ bb w = ∑ q ∈ range nM, (∑ p ∈ range nM, (ip (bb w)) (md p) * MU p q) • bb q
  · rw [sc fun q hq => by rw [e2 q hq]]; /-> ⊢ bb w = ∑ i ∈ range nM, (if w = i then 1 else 0) • bb i -/ simp [a]
  --> ⊢ ∑ q ∈ range nM, (∑ p ∈ range nM, (ip (bb w)) (md p) * MU p q) • bb q = …
  · simp only [sum_smul, mul_smul]; /-> ⊢ ∑ x ∈ range nM, ∑ x_1 ∈ range nM, (ip (bb w)) (md x_1) • MU x_1 x • bb x = … -/ exact pull2 (sc' fun p => (smul_sum ..).symm)
end S
end
end

-- Module Pair
def Pair.Facts : Prop :=
  (((Numerics.«nA») ≤ (Numerics.«nP»)) ∧ (((Numerics.«nF») ≤ (Numerics.«nD»)) ∧ (∀ «x» : ℕ, «x» < ((2 : ℕ) * (Numerics.«nP»)) → (((Numerics.«pk» «x») < (Numerics.«nF»)) ∧ ((0 : ℝ) < ((Numerics.«da» (Numerics.«pk» «x»)) + (Numerics.«ka» (0 : ℕ)))))))) ∧
  (∀ «x» : ℕ, «x» < … (the rest restates the numerics in Lean)
section
noncomputable section
namespace S
open Finset Numerics QM TensorProduct
@[simp] theorem bar_bar (x) : bar (bar x) = x := by unfold bar; omega
@[simp] theorem bar0 (k) : bar (2 * k) = 2 * k + 1 := by unfold bar; omega
@[simp] theorem bar1 (k) : bar (2 * k + 1) = 2 * k := by unfold bar; omega
theorem bar_lt {x n} (h : x < 2 * n) : bar x < 2 * n := by unfold bar; /-> ⊢ x + 1 - 2 * (x % 2) < 2 * n -/ omega
theorem sum_bar {M} [AddCommMonoid M] (n) (f : ℕ → M) : Σ x ≺ 2 * n, f (bar x) = Σ x ≺ 2 * n, f x := by
  simp only [sum_two, bar0, bar1]; /-> ⊢ ∑ x ∈ range n, (f (2 * x + 1) + f (2 * x)) = ∑ i ∈ range n, (f (2 * i) + f (2 * i + 1)) -/ exact sc' fun _ => add_comm _ _
theorem tt_bar (i j x) : tt i j (bar x) = tt j i x := by
  have : bar x / 2 = x / 2 ∧ (bar x % 2 = 0 ↔ ¬x % 2 = 0) := by unfold bar; /-> ⊢ (x + 1 - 2 * (x % 2)) / 2 = x / 2 ∧ ((x + 1 - 2 * (x % 2)) % 2 = 0 ↔ ¬x % 2 = 0) -/ omega
  simp only [tt, this, ite_not]
def mm (p q : ℕ) : Fn2 := md p ⊗ₜ md q
def PF (H x : ℕ) : Fn2 := Σ h ≺ 4, (chi h (ps x) • D h (pk x)) ⊗ₜ (chi (x4 h H) (ps (bar x)) • D (x4 h H) (pk (bar x)))
def TT (H x : ℕ) : Fn2 := Σ i ≺ 12, Σ j ≺ 12, (if ir2 i j = H then tt i j x else 0) • mm i j
def zz (H x : ℕ) : Fn2 := PF H x - Σ y ≺ 2 * nP, PhiR H x y • TT H y
def ZZ (H s t : ℕ) : Fn2 := Σ k ≺ t + 1, BN H s t k • (zz H (2 * k) + chi 1 s • zz H (2 * k + 1))
def pf (x g : ℕ) : Fn := pg (pk x) (x4 g (ps x))
def pw (x g : ℕ) (r : Config 2) : ℝ := pf x g (r 0) * pf (bar x) g (r 1)
def JJ (x y g g' : ℕ) : ℝ := ∫ r, pw x g r * pw y g' r * rs ‖r 0 - r 1‖
theorem PF_eq {H} (hH : H < 4) (x) : PF H x = Σ g ≺ 4, (4 * chi H g) • pf x g ⊗ₜ[ℝ] pf (bar x) g := by
  have e (h x) : chi h (ps x) • D h (pk x) = Σ g ≺ 4, chi h g • pf x g := by
    rw [D, sy, ← sum_x4 (ps x), smul_sum]; refine sc' fun g => ?_
    --> g : ℕ  ⊢ chi h (ps x) • chi h (x4 g (ps x)) • pg (pk x) (x4 g (ps x)) = chi h g • pf x g
    rw [chi_x4', smul_smul, mul_left_comm, ← sq, chi_sq, mul_one, pf]
  simp only [PF, e, sum_tmul]; simp only [tmul_sum, smul_tmul_smul]
  --> ⊢ ∑ x_1 ∈ range 4, ∑ x_2 ∈ range 4, ∑ x_3 ∈ range 4, (chi x_1 x_2 * chi (x4 x_1 H) x_3) • pf x x_2 ⊗ₜ[ℝ] pf (bar x) x_3 = …
  refine pull2 (sc fun g hg => pull2 ?_)
  --> g : ℕ;  hg : g < 4
  --> ⊢ ∑ b ∈ range 4, ∑ a ∈ range 4, (chi a g * chi (x4 a H) b) • pf x g ⊗ₜ[ℝ] pf (bar x) b = …
  have o (k) (hk : k < 4) : Σ h ≺ 4, chi h g * chi (x4 h H) k = if g = k then 4 * chi H k else 0 := by
    simp only [chi_x4]; generalize chi H k = c
    --> c : ℝ  ⊢ ∑ x ∈ range 4, chi x g * (chi x k * c) = if g = k then 4 * c else 0
    interval_cases g <;> interval_cases k <;> simp [sum_range_succ, chi] <;> ring
  rw [sc fun k hk => by rw [← sum_smul, o k hk]]; /-> ⊢ ∑ i ∈ range 4, (if g = i then 4 * chi H i else 0) • pf x g ⊗ₜ[ℝ] pf (bar x) i = … -/ simp [hg]
theorem JJ_sh (x y g g') : JJ x y g g' = JJ x y 0 (x4 g' g) := by
  have m : MeasurePreserving (MeasurableEquiv.piCongrRight fun _ : Fin 2 => (rf g).toMeasurableEquiv) := volume_preserving_pi fun _ => (rf g).measurePreserving
  --> m : MeasurePreserving (⇑(MeasurableEquiv.piCongrRight fun x => (rf g).toMeasurableEquiv)) volume volume
  have e (x k r) : pf x k (rf g r) = pf x (x4 k g) r := by simp only [pf, pg, gs_rf, chi_x4']; /-> ⊢ gs (da (pk x)) (chi 1 g * (chi 1 k * chi 1 (ps x) * dx (pk x))) (chi 2 g * (chi 2 k * chi 2 (ps x) * dy (pk x))) (dz (pk x)) r = gs (da (pk x)) (chi 1 k * chi 1 g * chi 1 (ps x) * dx (pk x)) (chi 2 k * chi 2 g * chi 2 (ps x) * dy (pk x)) (dz (pk x)) r -/ congr 1 <;> ring1
  rw [JJ, ← m.integral_comp']; congr 1; ext r
  --> r : Fin 2 → Space
  --> ⊢ pw x g ((MeasurableEquiv.piCongrRight fun x => (rf g).toMeasurableEquiv) r) * pw y g' ((MeasurableEquiv.piCongrRight fun x => (rf g).toMeasurableEquiv) r) * rs ‖(MeasurableEquiv.piCongrRight fun x => (rf g).toMeasurableEquiv) r 0 - (MeasurableEquiv.piCongrRight fun x => (rf g).toMeasurableEquiv) r 1‖ = pw x 0 r * pw y (x4 g' g) r * rs ‖r 0 - r 1‖
  show pf x g (rf g (r 0)) * pf (bar x) g (rf g (r 1)) * (pf y g' (rf g (r 0)) * pf (bar y) g' (rf g (r 1))) * rs ‖rf g (r 0) - rf g (r 1)‖ = _
  --> ⊢ pf x g ((rf g) (r 0)) * pf (bar x) g ((rf g) (r 1)) * (pf y g' ((rf g) (r 0)) * pf (bar y) g' ((rf g) (r 1))) * rs ‖(rf g) (r 0) - (rf g) (r 1)‖ = …
  simp only [e, x4_self, ← map_sub, LinearIsometryEquiv.norm_map, pw]
variable (E : Dict.Facts) (K : Ker.Facts) (F : Pair.Facts) {x y : ℕ}
include F in
theorem unpack {f : ℕ → ℕ → ℝ} (hx : x < 2 * nP) (hy : y < 2 * nP) (s : f y x = f x y) (b : ∀ x y, f (bar x) (bar y) = f x y) : f (ixx (idx x y)) (ixy (idx x y)) = f x y := by
  rcases F.2.1 x hx y hy with e | e | e | e <;> rw [e.1, e.2] <;> (try rw [b]) <;> exact s
theorem rint_bar (x y g) : rint (bar x) (bar y) g = rint x y g := by
  simp only [rint, bar_bar]; rw [dsq_comm, mul_comm (pq _ _ g 0), mul_comm (pq _ _ g 4), add_comm]
include E K F
theorem JJ_eq (hx : x < 2 * nP) (hy : y < 2 * nP) (g) : JJ x y 0 g = rint x y g := by
  have p {x y} (hx : x < 2 * nP) (hy : y < 2 * nP) : 0 < pq x y g 4 + 2 * ka 0 := by
    show 0 < da (pk x) + da (pk y) + _; /-> ⊢ 0 < da (pk x) + da (pk y) + 2 * ka 0 -/ linarith [(F.1.2.2 x hx).2, (F.1.2.2 y hy).2]
  have e {x y} (hx : x < 2 * nP) (hy : y < 2 * nP) (r) : pf x 0 r * pf y g r = pq x y g 0 * gs (pq x y g 4) (chi 1 (ps x) * pq x y g 1) (chi 2 (ps x) * pq x y g 2) (pq x y g 3) r := by
    rw [← gs_rf]; refine Eq.trans ?_ (gs_mul (show 0 < pq x y g 4 by linarith [p hx hy, K.2.1.1]) _)
    --> ⊢ pf x 0 r * pf y g r = gs (da (pk x)) (dx (pk x)) (dy (pk x)) (dz (pk x)) ((rf (ps x)) r) * gs (da (pk y)) (chi 1 (x4 (x4 g (ps y)) (ps x)) * dx (pk y)) (chi 2 (x4 (x4 g (ps y)) (ps x)) * dy (pk y)) (dz (pk y)) ((rf (ps x)) r)
    have c (h) (t : ℝ) : chi h (ps x) * (chi h (x4 (x4 g (ps y)) (ps x)) * t) = chi h (x4 g (ps y)) * t := by
      rw [chi_x4' _ (ps x)]; /-> ⊢ chi h (ps x) * (chi h (x4 g (ps y)) * chi h (ps x) * t) = chi h (x4 g (ps y)) * t -/ rcases chi_pm h (ps x) with e | e <;> simp [e]
    simp only [gs_rf, c, pf, pg, chi_x4' 0, chi_zero, one_mul]
  simp only [rint]; rw [← (int_rs K _ _ _ _ _ _ (p hx hy) (p (bar_lt hx) (bar_lt hy))).2, ← integral_const_mul, JJ]
  --> ⊢ ∫ (r : Config 2), pw x 0 r * pw y g r * rs ‖r 0 - r 1‖ = ∫ (a : Config 2), pq x y g 0 * pq (bar x) (bar y) g 0 * (gs (pq x y g 4) (chi 1 (ps x) * pq x y g 1) (chi 2 (ps x) * pq x y g 2) (pq x y g 3) (a 0) * gs (pq (bar x) (bar y) g 4) (chi 1 (ps (bar x)) * pq (bar x) (bar y) g 1) (chi 2 (ps (bar x)) * pq (bar x) (bar y) g 2) (pq (bar x) (bar y) g 3) (a 1) * rs ‖a 0 - a 1‖)
  congr 1; ext r; rw [pw, pw, mul_mul_mul_comm (pf _ _ _), e hx hy, e (bar_lt hx) (bar_lt hy)]; /-> r : Config 2  ⊢ (long) -/ ring
theorem JJ_int (hx : x < 2 * nP) (hy : y < 2 * nP) (g g') : Integrable fun r => pw x g r * pw y g' r * rs ‖r 0 - r 1‖ := by
  have p {x y} (hx : x < 2 * nP) (hy : y < 2 * nP) : 0 < da (pk x) + da (pk y) + 2 * ka 0 ∧ 0 < da (pk x) + da (pk y) := by
    constructor <;> linarith [(F.1.2.2 x hx).2, (F.1.2.2 y hy).2, K.2.1.1]
  have e (r) : pw x g r * pw y g' r = pf x g (r 0) * pf y g' (r 0) * (pf (bar x) g (r 1) * pf (bar y) g' (r 1)) := mul_mul_mul_comm ..
  have c {a b : ℝ} {f g w : Config 2 → ℝ} (h : Integrable fun r => f r * g r * w r) : Integrable fun r => a * f r * (b * g r) * w r := by
    exact (h.const_mul (a * b)).congr (.of_forall fun r => by beta_reduce; /-> r : Config 2  ⊢ a * b * (f r * g r * w r) = a * f r * (b * g r) * w r -/ ring)
  simp only [e, pf, pg, gs_mul (p hx hy).2, gs_mul (p (bar_lt hx) (bar_lt hy)).2]
  exact c (int_rs K _ _ _ _ _ _ (p hx hy).1 (p (bar_lt hx) (bar_lt hy)).1).1
omit E K F in
theorem PhiR_comm (H x y) : PhiR H x y = PhiR H y x := by simp only [PhiR, idx, max_comm x, min_comm x, add_comm x]
omit E K F in
theorem PhiR_bar (H x y) : PhiR H (bar x) (bar y) = PhiR H x y := by
  have : max (bar x) (bar y) / 2 = max x y / 2 ∧ min (bar x) (bar y) / 2 = min x y / 2 ∧ (bar x + bar y) % 2 = (x + y) % 2 := by unfold bar; /-> ⊢ max (x + 1 - 2 * (x % 2)) (y + 1 - 2 * (y % 2)) / 2 = max x y / 2 ∧ min (x + 1 - 2 * (x % 2)) (y + 1 - 2 * (y % 2)) / 2 = min x y / 2 ∧ (x + 1 - 2 * (x % 2) + (y + 1 - 2 * (y % 2))) % 2 = (x + y) % 2 -/ omega
  simp only [PhiR, idx, this]
theorem baz {u : Config 2 → ℝ} (hu : Test u) (c : ℕ → ℕ → ℝ) :
    Σ H ≺ 4, (2 * Σ x ≺ 2 * nP, c H x * el2 hu (PF H x) - quad (2 * nP) (PhiR H) (c H)) ≤ ∫ r, vs ‖r 0 - r 1‖ * u r ^ 2 := by
  let I := range 4 ×ˢ range (2 * nP) ×ˢ range 4
  let d (i : ℕ × ℕ × ℕ) := c i.1 i.2.1 * (4 * chi i.1 i.2.2)
  have m {i} (h : i ∈ I) : i.2.1 < 2 * nP := mem_range.1 (mem_product.1 (mem_product.1 h).2).1
  have R {x} (hx : x < 2 * nP) (g) : Rapid (pf x g) := (pg_trial E ((F.1.2.2 x hx).1.trans_le F.1.2.1) _).rapid
  have I1 (i) (h : i ∈ I) : Integrable fun r => d i * (pw i.2.1 i.2.2 r * u r) := (((R (m h) _).pair (R (bar_lt (m h)) _)).weight.mul_rapid hu.trial.rapid).integrable.const_mul _
  have I2 (i) (h : i ∈ I) (j) (k : j ∈ I) := (JJ_int E K F (m h) (m k) i.2.2 j.2.2).const_mul (d i * d j)
  --> I2 : ∀ i ∈ I, ∀ j ∈ I, Integrable (fun x => d i * d j * (pw i.2.1 i.2.2 x * pw j.2.1 j.2.2 x * rs ‖x 0 - x 1‖)) volume
  have I3 (i) (h : i ∈ I) := integrable_finsetSum _ (I2 i h)
  --> I3 : ∀ i ∈ I, Integrable (fun a => ∑ i_1 ∈ I, d i * d i_1 * (pw i.2.1 i.2.2 a * pw i_1.2.1 i_1.2.2 a * rs ‖a 0 - a 1‖)) volume
  have W {V : Config 2 → ℝ} (h : Weight V) : Integrable fun x => V x * u x ^ 2 := by fun_prop
  have le := integral_mono_ae (((integrable_finsetSum _ I1).const_mul 2).sub (integrable_finsetSum _ I3)) (W (vs_weight 0 1)) (ae_distinct.mono fun r hr => by
    --> r : Config 2;  hr : ∀ (i j : Fin 2), i ≠ j → r i ≠ r j
    --> ⊢ ((fun x => 2 * ∑ i ∈ I, d i * (pw i.2.1 i.2.2 x * u x)) - fun a => ∑ i ∈ I, ∑ i_1 ∈ I, d i * d i_1 * (pw i.2.1 i.2.2 a * pw i_1.2.1 i_1.2.2 a * rs ‖a 0 - a 1‖)) r ≤ (fun x => vs ‖x 0 - x 1‖ * u x ^ 2) r
    have p := norm_sub_pos_iff.2 (hr 0 1 (by simp))
    --> p : 0 < ‖r 0 - r 1‖
    have a := vs_rs K p
    --> a : 1 ≤ vs ‖r 0 - r 1‖ * rs ‖r 0 - r 1‖
    have b : 0 < vs ‖r 0 - r 1‖ := by linarith [vs_ge p]
    have e : ∑ i ∈ I, ∑ j ∈ I, d i * d j * (pw i.2.1 i.2.2 r * pw j.2.1 j.2.2 r * rs ‖r 0 - r 1‖) = (∑ i ∈ I, d i * pw i.2.1 i.2.2 r) * (∑ i ∈ I, d i * pw i.2.1 i.2.2 r) * rs ‖r 0 - r 1‖ := by sums
    simp only [Pi.sub_apply]; rw [e]; simp only [← mul_assoc (d _), ← sum_mul]
    --> ⊢ 2 * ((∑ i ∈ I, d i * pw i.2.1 i.2.2 r) * u r) - ((∑ i ∈ I, d i * pw i.2.1 i.2.2 r) * ∑ i ∈ I, d i * pw i.2.1 i.2.2 r) * rs ‖r 0 - r 1‖ ≤ vs ‖r 0 - r 1‖ * u r ^ 2
    generalize ∑ i ∈ I, d i * pw i.2.1 i.2.2 r = f
    --> f : ℝ  ⊢ 2 * (f * u r) - f * f * rs ‖r 0 - r 1‖ ≤ vs ‖r 0 - r 1‖ * u r ^ 2
    refine le_of_mul_le_mul_left ?_ b
    --> ⊢ vs ‖r 0 - r 1‖ * (2 * (f * u r) - f * f * rs ‖r 0 - r 1‖) ≤ vs ‖r 0 - r 1‖ * (vs ‖r 0 - r 1‖ * u r ^ 2)
    linarith [sq_nonneg (vs ‖r 0 - r 1‖ * u r - f), mul_le_mul_of_nonneg_left a (sq_nonneg f)])
  --> le : ∫ (x : Config 2), ((fun x => 2 * ∑ i ∈ I, d i * (pw i.2.1 i.2.2 x * u x)) - fun a => ∑ i ∈ I, ∑ i_1 ∈ I, d i * d i_1 * (pw i.2.1 i.2.2 a * pw i_1.2.1 i_1.2.2 a * rs ‖a 0 - a 1‖)) x ≤ ∫ (x : Config 2), vs ‖x 0 - x 1‖ * u x ^ 2
  refine le_of_eq_of_le ?_ le
  --> ⊢ … = ∫ (x : Config 2), ((fun x => 2 * ∑ i ∈ I, d i * (pw i.2.1 i.2.2 x * u x)) - fun a => ∑ i ∈ I, ∑ i_1 ∈ I, d i * d i_1 * (pw i.2.1 i.2.2 a * pw i_1.2.1 i_1.2.2 a * rs ‖a 0 - a 1‖)) x
  rw [integral_sub' ((integrable_finsetSum _ I1).const_mul 2) (integrable_finsetSum _ I3), integral_const_mul, integral_finsetSum _ I1, integral_finsetSum _ I3,
    sum_congr rfl fun i h => integral_finsetSum _ (I2 i h), sum_sub_distrib, ← mul_sum]
  --> ⊢ 2 * ∑ i ∈ range 4, ∑ x ∈ range (2 * nP), c i x * (el2 hu) (PF i x) - ∑ x ∈ range 4, quad (2 * nP) (PhiR x) (c x) = (2 * ∑ i ∈ I, ∫ (a : Config 2), d i * (pw i.2.1 i.2.2 a * u a)) - ∑ i ∈ I, ∑ i_1 ∈ I, ∫ (a : Config 2), … ∂volume
  simp only [integral_const_mul, I, d, sum_product]
  --> ⊢ … = (2 * ∑ x ∈ range 4, ∑ x_1 ∈ range (2 * nP), ∑ x_2 ∈ range 4, c x x_1 * (4 * chi x x_2) * ∫ (a : Config 2), pw x_1 x_2 a * u a) - ∑ x ∈ range 4, ∑ x_1 ∈ range (2 * nP), ∑ x_2 ∈ range 4, ∑ x_3 ∈ range 4, ∑ x_4 ∈ range (2 * nP), ∑ x_5 ∈ range 4, c x x_1 * (4 * chi x x_2) * (c x_3 x_4 * (4 * chi x_3 x_5)) * ∫ (a : Config 2), pw x_1 x_2 a * pw x_4 x_5 a * rs ‖a 0 - a 1‖ ∂volume
  congr 1
  --> ⊢ 2 * ∑ i ∈ range 4, ∑ x ∈ range (2 * nP), c i x * (el2 hu) (PF i x) = 2 * ∑ x ∈ range 4, ∑ x_1 ∈ range (2 * nP), ∑ x_2 ∈ range 4, c x x_1 * (4 * chi x x_2) * ∫ (a : Config 2), pw x_1 x_2 a * u a
  · congr 1; refine sc fun H hH => sc fun x hx => ?_
    --> H : ℕ;  hH : H < 4;  x : ℕ;  hx : x < 2 * nP
    --> ⊢ c H x * (el2 hu) (PF H x) = ∑ x_1 ∈ range 4, c H x * (4 * chi H x_1) * ∫ (a : Config 2), pw x x_1 a * u a
    rw [PF_eq hH]; lin; simp only [el2_apply, rp_eq (R hx _), rp_eq (R (bar_lt hx) _), pw]; /-> ⊢ c H x * ∑ x_1 ∈ range 4, 4 * chi H x_1 * ∫ (y : Config 2), pf x x_1 (y 0) * pf (bar x) x_1 (y 1) * u y = ∑ x_1 ∈ range 4, c H x * (4 * chi H x_1) * ∫ (a : Config 2), pf x x_1 (a 0) * pf (bar x) x_1 (a 1) * u a -/ sums
  --> ⊢ ∑ x ∈ range 4, quad (2 * nP) (PhiR x) (c x) = ∑ x ∈ range 4, ∑ x_1 ∈ range (2 * nP), ∑ x_2 ∈ range 4, ∑ x_3 ∈ range 4, ∑ x_4 ∈ range (2 * nP), ∑ x_5 ∈ range 4, c x x_1 * (4 * chi x x_2) * (c x_3 x_4 * (4 * chi x_3 x_5)) * ∫ (a : Config 2), pw x_1 x_2 a * pw x_4 x_5 a * rs ‖a 0 - a 1‖ ∂volume
  · refine sc fun H hH => sc fun x hx => (pull3 (sc fun y hy => ?_)).symm
    --> H : ℕ;  hH : H < 4;  x : ℕ;  hx : x < 2 * nP;  y : ℕ;  hy : y < 2 * nP
    --> ⊢ ∑ a ∈ range 4, ∑ b ∈ range 4, ∑ x_1 ∈ range 4, c H x * (4 * chi H a) * (c b y * (4 * chi b x_1)) * ∫ (a_1 : Config 2), pw x a a_1 * pw y x_1 a_1 * rs ‖a_1 0 - a_1 1‖ ∂volume = c H x * PhiR H x y * c H y
    trans Σ H' ≺ 4, 16 * c H x * c H' y * Σ g ≺ 4, Σ g' ≺ 4, chi H g * JJ x y g g' * chi H' g'
    --> ⊢ … = ∑ H' ∈ range 4, 16 * c H x * c H' y * ∑ g ∈ range 4, ∑ g' ∈ range 4, chi H g * JJ x y g g' * chi H' g'
    · unfold JJ; /-> ⊢ … = ∑ H' ∈ range 4, 16 * c H x * c H' y * ∑ g ∈ range 4, ∑ g' ∈ range 4, (chi H g * ∫ (r : Config 2), pw x g r * pw y g' r * rs ‖r 0 - r 1‖) * chi H' g' -/ sums
    --> ⊢ ∑ H' ∈ range 4, 16 * c H x * c H' y * ∑ g ∈ range 4, ∑ g' ∈ range 4, chi H g * JJ x y g g' * chi H' g' = c H x * PhiR H x y * c H y
    have e (g) : RI (idx x y) g = JJ x y 0 g := by
      rw [JJ_eq E K F hx hy]; refine unpack F (f := fun x y => rint x y g) hx hy ?_ fun _ _ => rint_bar _ _ _
      --> ⊢ rint y x g = rint x y g
      have s (x y g g') : JJ x y g g' = JJ y x g' g := by simp only [JJ, mul_comm (pw x g _)]
      simp only [← JJ_eq E K F hx hy, ← JJ_eq E K F hy hx]
      --> ⊢ JJ y x 0 g = JJ x y 0 g
      rw [s, JJ_sh, JJ_sh x y 0 g, x4_comm]
    rw [sc fun H' h => by rw [select hH h (JJ_sh x y)]]; simp [hH, PhiR, e]; /-> ⊢ 16 * c H x * c H y * (4 * ∑ g ∈ range 4, chi H g * JJ x y 0 g) = c H x * (64 * ∑ g ∈ range 4, chi H g * JJ x y 0 g) * c H y -/ ring
def BZ (B : Bil Fn2) : ℝ := Σ H ≺ 4, (2 * Σ x ≺ 2 * nP, B (PF H x) (TT H x) - Σ x ≺ 2 * nP, Σ y ≺ 2 * nP, PhiR H x y * B (TT H x) (TT H y) + 1 / 2 * Σ s ≺ 2, Σ t ≺ nA, B (ZZ H s t) (ZZ H s t))
theorem baz2 {u : Config 2 → ℝ} (hu : Test u) : BZ (sqB (el2 hu)) ≤ ∫ r, vs ‖r 0 - r 1‖ * u r ^ 2 := by
  have B := baz E K F hu
  --> B : ∀ (c : ℕ → ℕ → ℝ), ∑ H ∈ range 4, (2 * ∑ x ∈ range (2 * nP), c H x * (el2 hu) (PF H x) - quad (2 * nP) (PhiR H) (c H)) ≤ ∫ (r : Config 2), vs ‖r 0 - r 1‖ * u r ^ 2
  generalize el2 hu = l at B
  --> l : Fn2 →ₗ[ℝ] ℝ
  --> B : ∀ (c : ℕ → ℕ → ℝ), ∑ H ∈ range 4, (2 * ∑ x ∈ range (2 * nP), c H x * l (PF H x) - quad (2 * nP) (PhiR H) (c H)) ≤ …
  --> ⊢ BZ (sqB l) ≤ ∫ (r : Config 2), vs ‖r 0 - r 1‖ * u r ^ 2
  choose! b hb using fun H hH s hs => inner_proj (L := BN H s) (Q := RA H s) (F.2.2.1 H hH s hs) fun k => l (zz H (2 * k)) + chi 1 s * l (zz H (2 * k + 1))
  --> b : ℕ → ℕ → ℕ → ℝ
  --> hb : ∀ H < 4, ∀ s < 2, ∑ t ∈ range nA, (∑ i ∈ range (t + 1), BN H s t i * (l (zz H (2 * i)) + chi 1 s * l (zz H (2 * i + 1)))) ^ 2 ≤ 2 * ∑ i ∈ range nA, b H s i * (l (zz H (2 * i)) + chi 1 s * l (zz H (2 * i + 1))) - quad nA (RA H s) (b H s)
  obtain ⟨a, ha⟩ : ∃ a : ℕ → ℕ → ℝ, ∀ H (f : ℕ → ℝ), Σ x ≺ 2 * nP, a H x * f x = Σ k ≺ nA, ((b H 0 k + b H 1 k) / 2 * f (2 * k) + (b H 0 k - b H 1 k) / 2 * f (2 * k + 1)) := by
    refine ⟨fun H x => if x < 2 * nA then (if x % 2 = 0 then b H 0 (x / 2) + b H 1 (x / 2) else b H 0 (x / 2) - b H 1 (x / 2)) / 2 else 0, fun H f => ?_⟩
    --> H : ℕ;  f : ℕ → ℝ
    --> ⊢ ∑ x ∈ range (2 * nP), (fun H x => if x < 2 * nA then (if x % 2 = 0 then b H 0 (x / 2) + b H 1 (x / 2) else b H 0 (x / 2) - b H 1 (x / 2)) / 2 else 0) H x * f x = …
    simp only [ite_mul, zero_mul]; rw [sum_lt (Nat.mul_le_mul_left 2 F.1.1), sum_two]
    --> ⊢ ∑ i ∈ range nA, ((if 2 * i % 2 = 0 then b H 0 (2 * i / 2) + b H 1 (2 * i / 2) else b H 0 (2 * i / 2) - b H 1 (2 * i / 2)) / 2 * f (2 * i) + (if (2 * i + 1) % 2 = 0 then b H 0 ((2 * i + 1) / 2) + b H 1 ((2 * i + 1) / 2) else b H 0 ((2 * i + 1) / 2) - b H 1 ((2 * i + 1) / 2)) / 2 * f (2 * i + 1)) = …
    exact sc' fun k => by simp [show (2 * k + 1) / 2 = k by omega]
  refine le_trans (sum_le_sum fun H hH => ?_) (B fun H x => l (TT H x) + a H x)
  --> H : ℕ;  hH : H ∈ range 4
  --> ⊢ 2 * ∑ x ∈ range (2 * nP), ((sqB l) (PF H x)) (TT H x) - ∑ x ∈ range (2 * nP), ∑ y ∈ range (2 * nP), PhiR H x y * ((sqB l) (TT H x)) (TT H y) + 1 / 2 * ∑ s ∈ range 2, ∑ t ∈ range nA, ((sqB l) (ZZ H s t)) (ZZ H s t) ≤ 2 * ∑ x ∈ range (2 * nP), (l (TT H x) + a H x) * l (PF H x) - quad (2 * nP) (PhiR H) fun x => l (TT H x) + a H x
  have h0 := hb H (mem_range.1 hH) 0 (by simp)
  --> h0 : ∑ t ∈ range nA, (∑ i ∈ range (t + 1), BN H 0 t i * (l (zz H (2 * i)) + chi 1 0 * l (zz H (2 * i + 1)))) ^ 2 ≤ 2 * ∑ i ∈ range nA, b H 0 i * (l (zz H (2 * i)) + chi 1 0 * l (zz H (2 * i + 1))) - quad nA (RA H 0) (b H 0)
  have h1 := hb H (mem_range.1 hH) 1 (by simp)
  --> h1 : ∑ t ∈ range nA, (∑ i ∈ range (t + 1), BN H 1 t i * (l (zz H (2 * i)) + chi 1 1 * l (zz H (2 * i + 1)))) ^ 2 ≤ 2 * ∑ i ∈ range nA, b H 1 i * (l (zz H (2 * i)) + chi 1 1 * l (zz H (2 * i + 1))) - quad nA (RA H 1) (b H 1)
  have c1 : chi 1 1 = -1 := by simp [chi]
  have e1 : Σ x ≺ 2 * nP, a H x * l (zz H x) = 1 / 2 * (Σ k ≺ nA, b H 0 k * (l (zz H (2 * k)) + chi 1 0 * l (zz H (2 * k + 1))) + Σ k ≺ nA, b H 1 k * (l (zz H (2 * k)) + chi 1 1 * l (zz H (2 * k + 1)))) := by
    rw [ha, ← sum_add_distrib, c1, chi_zero]; /-> ⊢ ∑ k ∈ range nA, ((b H 0 k + b H 1 k) / 2 * l (zz H (2 * k)) + (b H 0 k - b H 1 k) / 2 * l (zz H (2 * k + 1))) = 1 / 2 * ∑ x ∈ range nA, (b H 0 x * (l (zz H (2 * x)) + 1 * l (zz H (2 * x + 1))) + b H 1 x * (l (zz H (2 * x)) + -1 * l (zz H (2 * x + 1)))) -/ sums
  have e2 : quad (2 * nP) (PhiR H) (a H) = 1 / 2 * (quad nA (RA H 0) (b H 0) + quad nA (RA H 1) (b H 1)) := by
    trans Σ x ≺ 2 * nP, a H x * Σ y ≺ 2 * nP, a H y * PhiR H x y
    --> ⊢ quad (2 * nP) (PhiR H) (a H) = ∑ x ∈ range (2 * nP), a H x * ∑ y ∈ range (2 * nP), a H y * PhiR H x y
    · unfold quad; /-> ⊢ ∑ i ∈ range (2 * nP), ∑ j ∈ range (2 * nP), a H i * PhiR H i j * a H j = … -/ sums
    --> ⊢ ∑ x ∈ range (2 * nP), a H x * ∑ y ∈ range (2 * nP), a H y * PhiR H x y = …
    have p (k y) : PhiR H (2 * k + 1) y = PhiR H (2 * k) (bar y) := by rw [← PhiR_bar, bar1]
    rw [ha]; simp only [fun x => ha H (PhiR H x)]
    --> ⊢ ∑ x ∈ range nA, ((b H 0 x + b H 1 x) / 2 * ∑ k ∈ range nA, ((b H 0 k + b H 1 k) / 2 * PhiR H (2 * x) (2 * k) + (b H 0 k - b H 1 k) / 2 * PhiR H (2 * x) (2 * k + 1)) + (b H 0 x - b H 1 x) / 2 * ∑ k ∈ range nA, ((b H 0 k + b H 1 k) / 2 * PhiR H (2 * x + 1) (2 * k) + (b H 0 k - b H 1 k) / 2 * PhiR H (2 * x + 1) (2 * k + 1))) = …
    simp only [p, bar0, bar1, quad, RA, PhiA, c1, chi_zero, mul_sum, ← sum_add_distrib]; sumperm
  have e3 : Σ x ≺ 2 * nP, a H x * l (zz H x) = Σ x ≺ 2 * nP, a H x * l (PF H x) - Σ x ≺ 2 * nP, Σ y ≺ 2 * nP, a H x * PhiR H x y * l (TT H y) := by
    unfold zz; lin; /-> ⊢ ∑ x ∈ range (2 * nP), a H x * (l (PF H x) - ∑ x_1 ∈ range (2 * nP), PhiR H x x_1 * l (TT H x_1)) = … -/ simp only [mul_sub, sum_sub_distrib, mul_sum, mul_assoc]
  have e4 : Σ x ≺ 2 * nP, Σ y ≺ 2 * nP, l (TT H x) * PhiR H x y * a H y = Σ x ≺ 2 * nP, Σ y ≺ 2 * nP, a H x * PhiR H x y * l (TT H y) :=
    pull2 (sc' fun x => sc' fun y => by rw [PhiR_comm]; /-> x y : ℕ  ⊢ l (TT H y) * PhiR H x y * a H x = a H x * PhiR H x y * l (TT H y) -/ ring)
  have e5 : Σ x ≺ 2 * nP, Σ y ≺ 2 * nP, PhiR H x y * (l (TT H x) * l (TT H y)) = Σ x ≺ 2 * nP, Σ y ≺ 2 * nP, l (TT H x) * PhiR H x y * l (TT H y) := by sumperm
  have e6 (s t) : l (ZZ H s t) * l (ZZ H s t) = (Σ k ≺ t + 1, BN H s t k * (l (zz H (2 * k)) + chi 1 s * l (zz H (2 * k + 1)))) ^ 2 := by rw [sq, ZZ]; /-> ⊢ l (∑ k ∈ range (t + 1), BN H s t k • (zz H (2 * k) + chi 1 s • zz H (2 * k + 1))) * l (∑ k ∈ range (t + 1), BN H s t k • (zz H (2 * k) + chi 1 s • zz H (2 * k + 1))) = … * ∑ k ∈ range (t + 1), BN H s t k * (l (zz H (2 * k)) + chi 1 s * l (zz H (2 * k + 1))) -/ lin
  rw [sum_range_succ _ 1, sum_range_one]
  --> ⊢ … + 1 / 2 * (∑ t ∈ range nA, ((sqB l) (ZZ H 0 t)) (ZZ H 0 t) + ∑ t ∈ range nA, ((sqB l) (ZZ H 1 t)) (ZZ H 1 t)) ≤ …
  simp only [sqB_apply, e6, e5, mul_comm (l (PF _ _)), quad, add_mul (l (TT _ _)), mul_add _ (l (TT _ _)), add_mul (l (TT _ _) * _), sum_add_distrib (s := range (2 * nP))] at e2 h0 h1 ⊢
  --> h0 : … ≤ … - ∑ i ∈ range nA, ∑ j ∈ range nA, b H 0 i * RA H 0 i j * b H 0 j
  --> h1 : … ≤ … - ∑ i ∈ range nA, ∑ j ∈ range nA, b H 1 i * RA H 1 i j * b H 1 j
  --> e2 : ∑ i ∈ range (2 * nP), ∑ j ∈ range (2 * nP), a H i * PhiR H i j * a H j = 1 / 2 * (∑ i ∈ range nA, ∑ j ∈ range nA, b H 0 i * RA H 0 i j * b H 0 j + ∑ i ∈ range nA, ∑ j ∈ range nA, b H 1 i * RA H 1 i j * b H 1 j)
  --> ⊢ (long)
  linarith
end S
end
end

-- Module Tail
def Tail.Facts : Prop :=
  (((0 : ℝ) < (Numerics.«eta»)) ∧ ((∀ «i» : ℕ, «i» < (12 : ℕ) → (∀ «j» : ℕ, «j» < (12 : ℕ) → ((0 : ℝ) < (Numerics.«om» «i» «j»)))) ∧ (∀ «i» : ℕ, «i» < (12 : ℕ) → (((2 : ℝ) * (∑ «j» ∈ Finset.range (12 : ℕ), (Numerics.«om» «i» «j»))) ≤ (1 : ℝ))))) ∧
  (∀ «h» : ℕ, «h» < (4 : … (the rest restates the numerics in Lean)
section
noncomputable section
namespace S
open Finset Numerics QM TensorProduct
macro "dsum" loc:(Lean.Parser.Tactic.location)? : tactic => `(tactic| simp +contextual only [ite_mul, mul_ite, one_mul, mul_one, zero_mul, mul_zero, Finset.sum_ite_irrel, Finset.sum_const_zero, Finset.sum_ite_eq, Finset.sum_ite_eq', if_true] $[$loc]?)
theorem csr {M} [AddCommMonoid M] {n c : ℕ} {m : ℕ → ℕ} {P : ℕ → Prop} [DecidablePred P]
    (h : (∀ a < c, m a < n) ∧ ∀ x < n, (Σ a ≺ c, if m a = x then 1 else 0) = if P x then 1 else 0) (f : ℕ → M) : Σ a ≺ c, f (m a) = Σ x ≺ n, if P x then f x else 0 := by
  trans Σ x ≺ n, (Σ a ≺ c, if m a = x then 1 else 0 : ℕ) • f x
  --> ⊢ ∑ a ∈ range c, f (m a) = ∑ x ∈ range n, (∑ a ∈ range c, if m a = x then 1 else 0) • f x
  · simp only [sum_smul]; /-> ⊢ ∑ a ∈ range c, f (m a) = ∑ x ∈ range n, ∑ i ∈ range c, (if m i = x then 1 else 0) • f x -/ exact (pull2 (sc fun a ha => by simp [h.1 a ha])).symm
  --> ⊢ ∑ x ∈ range n, (∑ a ∈ range c, if m a = x then 1 else 0) • f x = ∑ x ∈ range n, if P x then f x else 0
  · exact sc fun x hx => by rw [h.2 x hx]; /-> x : ℕ;  hx : x < n  ⊢ (if P x then 1 else 0) • f x = if P x then f x else 0 -/ simp
theorem pick {M} [AddCommMonoid M] {a} (ha : a < 4) {f : ℕ → M} (h : ∀ b < 4, b ≠ a → f b = 0) : Σ b ≺ 4, f b = f a :=
  sum_eq_single_of_mem a (mem_range.2 ha) fun b hb => h b (mem_range.1 hb)
theorem half {f : ℕ → ℕ → ℝ} (n : ℕ) (s : ∀ x y, f x y = f y x) (b : ∀ x y, f (bar x) (bar y) = f x y) :
    Σ x ≺ 2 * n, Σ y ≺ 2 * n, f x y = 2 * Σ k ≺ n, (2 * Σ y ≺ 2 * k, f (2 * k) y + Σ t ≺ 2, f (2 * k) (2 * k + t)) := by
  induction n with
  --> ⊢ ∑ x ∈ range (2 * 0), ∑ y ∈ range (2 * 0), f x y = 2 * ∑ k ∈ range 0, …
  | zero => simp
  | succ n ih =>
    --> ih : ∑ x ∈ range (2 * n), ∑ y ∈ range (2 * n), f x y = 2 * ∑ k ∈ range n, (2 * ∑ y ∈ range (2 * k), f (2 * k) y + ∑ t ∈ range 2, f (2 * k) (2 * k + t))
    --> ⊢ ∑ x ∈ range (2 * (n + 1)), ∑ y ∈ range (2 * (n + 1)), f x y = 2 * ∑ k ∈ range (n + 1), …
    have e : Σ y ≺ 2 * n, f (2 * n + 1) y = Σ y ≺ 2 * n, f (2 * n) y := by rw [← sum_bar, ← bar0]; /-> ⊢ ∑ x ∈ range (2 * n), f (bar (2 * n)) (bar x) = ∑ y ∈ range (2 * n), f (2 * n) y -/ simp only [b]
    have e1 := b (2 * n) (2 * n)
    --> e1 : f (bar (2 * n)) (bar (2 * n)) = f (2 * n) (2 * n)
    rw [bar0] at e1
    --> e1 : f (2 * n + 1) (2 * n + 1) = f (2 * n) (2 * n)
    have e2 (x) : Σ y ≺ 2 * n, f y x = Σ y ≺ 2 * n, f x y := sc' fun _ => s _ _
    simp only [Nat.mul_succ, sum_range_succ, sum_range_zero, add_zero, sum_add_distrib, e2] at ih ⊢
    --> ih : … = 2 * (∑ x ∈ range n, 2 * ∑ y ∈ range (2 * x), f (2 * x) y + (∑ x ∈ range n, 0 + ∑ x ∈ range n, f (2 * x) (2 * x) + ∑ x ∈ range n, f (2 * x) (2 * x + 1)))
    --> ⊢ (long)
    linarith [s (2 * n) (2 * n + 1)]
def mh (h p : ℕ) : Fn := (if h = ir p then 1 else 0 : ℝ) • md p
def In (h k : ℕ) : Fn := Σ p ≺ nM, inz k p • mh h p
def Ou (h k : ℕ) : Fn := D h k - In h k
def Qf (h k : ℕ) : Fn := (1 / 2 : ℝ) • D h k + Σ p ≺ nM, qz k p • mh h p
def Pf (h k : ℕ) : Fn := Σ p ≺ 12, pz k p • mh h p
def Qy (h k : ℕ) : Fn := (1 / 2 : ℝ) • D h k + Σ p ≺ nM, qy k p • mh h p
def fQ (Qf : ℕ → ℕ → Fn) (h k i j : ℕ) : Fn := Σ a ≺ cn k, (sg h (ir2 i j) (cm k a) * tt i j (cm k a)) • Qf (x4 h (ir2 i j)) (pk (bar (cm k a)))
def UT (h k : ℕ) (x : ℕ × ℕ × ℕ) : ℝ := if h = ir3 x.1 x.2.1 x.2.2 then Ut x.1 x.2.1 x.2.2 k else 0
variable (Z : St)
def Lx (A B : ℕ → ℕ → Fn) (x : ℕ) : ℝ := Σ i ≺ 12, Σ j ≺ 12, Σ h ≺ 4, sg h (ir2 i j) x * tt i j x * Z.Γ (A h (pk x) ⊗ₜ B (x4 h (ir2 i j)) (pk (bar x))) (mm i j)
def G4 (p q r s : ℕ) : ℝ := Z.Γ (mm p q) (mm r s)
theorem G4_swap (p q r s) : G4 Z p q r s = G4 Z q p s r := Z.Γ_swap ..
theorem G4_comm (p q r s) : G4 Z p q r s = G4 Z r s p q := Z.Γ_comm ..
theorem Lx_bar (A B x) : Lx Z A B (bar x) = Lx Z B A x := by
  refine pull2 (sc' fun i => sc' fun j => ?_)
  --> i j : ℕ
  --> ⊢ ∑ h ∈ range 4, sg h (ir2 j i) (bar x) * tt j i (bar x) * (Z.Γ (A h (pk (bar x)) ⊗ₜ[ℝ] B (x4 h (ir2 j i)) (pk (bar (bar x))))) (mm j i) = ∑ h ∈ range 4, sg h (ir2 i j) x * tt i j x * (Z.Γ (B h (pk x) ⊗ₜ[ℝ] A (x4 h (ir2 i j)) (pk (bar x)))) (mm i j)
  rw [← sum_x4 (ir2 i j)]; refine sc fun h hh => ?_
  --> h : ℕ;  hh : h < 4
  --> ⊢ sg (x4 h (ir2 i j)) (ir2 j i) (bar x) * tt j i (bar x) * (Z.Γ (A (x4 h (ir2 i j)) (pk (bar x)) ⊗ₜ[ℝ] B (x4 (x4 h (ir2 i j)) (ir2 j i)) (pk (bar (bar x))))) (mm j i) = …
  simp only [sg, ir2_comm j i, x4_cancel hh, bar_bar, tt_bar, mm]; rw [Z.Γ_swap]; /-> ⊢ chi (x4 h (ir2 i j)) (ps (bar x)) * chi h (ps x) * tt i j x * … (md i ⊗ₜ[ℝ] md j) = chi h (ps x) * chi (x4 h (ir2 i j)) (ps (bar x)) * tt i j x * (Z.Γ (B h (pk x) ⊗ₜ[ℝ] A (x4 h (ir2 i j)) (pk (bar x)))) (md i ⊗ₜ[ℝ] md j) -/ ring
theorem ir3_lt (i j n) : ir3 i j n < 4 := x4_lt _ _
theorem GG_comm (h k l) : GG h k l = GG h l k := by simp only [GG, max_comm, min_comm]
theorem idx_comm (x y) : idx x y = idx y x := by simp only [idx, max_comm x, min_comm x, add_comm x]
theorem idx_bar (x y) : idx (bar x) (bar y) = idx x y := by
  have : max (bar x) (bar y) / 2 = max x y / 2 ∧ min (bar x) (bar y) / 2 = min x y / 2 ∧ (bar x + bar y) % 2 = (x + y) % 2 := by unfold bar; omega
  simp only [idx, this]
theorem tail_a (M : Mode.Facts) : Σ H ≺ 4, Σ x ≺ 2 * nP, Z.Γ (PF H x) (TT H x) = Σ x ≺ 2 * nP, Lx Z In In x + 2 * (Σ x ≺ 2 * nP, Lx Z Ou Qf x + Σ x ≺ 2 * nP, Lx Z Ou Pf x) := by
  have e (A B) : Σ x ≺ 2 * nP, Lx Z A B x = Σ x ≺ 2 * nP, Lx Z B A x := by rw [← sum_bar]; /-> ⊢ ∑ x ∈ range (2 * nP), Lx Z A B (bar x) = ∑ x ∈ range (2 * nP), Lx Z B A x -/ simp only [Lx_bar]
  have q (h k) : Qf h k = (1 / 2 : ℝ) • D h k + ((1 / 2 : ℝ) • In h k - Pf h k) := by
    rw [Qf, In, Pf, ← sum_lt M.1.1, smul_sum, ← sum_sub_distrib]; congr 1; refine sc' fun p => ?_
    --> p : ℕ  ⊢ qz k p • mh h p = (1 / 2) • inz k p • mh h p - if p < 12 then pz k p • mh h p else 0
    unfold qz; /-> ⊢ (inz k p / 2 - if p < 12 then pz k p else 0) • mh h p = … -/ split_ifs <;> module
  trans Σ x ≺ 2 * nP, (Lx Z In In x + Lx Z Ou Qf x + Lx Z Ou Pf x + Lx Z Qf Ou x + Lx Z Pf Ou x)
  swap; simp only [sum_add_distrib]; /-> ⊢ ∑ x ∈ range (2 * nP), Lx Z In In x + ∑ x ∈ range (2 * nP), Lx Z Ou Qf x + ∑ x ∈ range (2 * nP), Lx Z Ou Pf x + ∑ x ∈ range (2 * nP), Lx Z Qf Ou x + ∑ x ∈ range (2 * nP), Lx Z Pf Ou x = … -/ linarith [e Ou Qf, e Ou Pf]
  --> ⊢ … = ∑ x ∈ range (2 * nP), (Lx Z In In x + Lx Z Ou Qf x + Lx Z Ou Pf x + Lx Z Qf Ou x + Lx Z Pf Ou x)
  refine pull2 (sc' fun x => ?_)
  --> x : ℕ  ⊢ ∑ a ∈ range 4, (Z.Γ (PF a x)) (TT a x) = … + Lx Z Pf Ou x
  simp only [Lx, ← sum_add_distrib, TT]; lin
  refine pull2 (sc' fun i => pull2 (sc' fun j => ?_))
  --> i j : ℕ  ⊢ (long)
  simp only [ite_mul, zero_mul, sum_ite_eq, mem_range, ir2_lt, if_true, PF, smul_tmul_smul]; lin
  rw [mul_sum]; refine sc' fun h => ?_
  --> h : ℕ  ⊢ (long)
  simp only [q, Ou, sg, tmul_add, add_tmul, tmul_sub, sub_tmul, tmul_smul, ← smul_tmul']; lin; ring
theorem tail_b : Σ x ≺ 2 * nP, Lx Z In In x = Σ p ≺ nM, Σ q ≺ nM, Σ i ≺ 12, Σ j ≺ 12, II p q i j * G4 Z p q i j := by
  simp only [sum_two, ← bar0, Lx_bar, ← two_mul]
  --> ⊢ ∑ x ∈ range nP, 2 * Lx Z In In (2 * x) = …
  trans Σ p ≺ nM, Σ q ≺ nM, Σ i ≺ 12, Σ j ≺ 12, Σ h ≺ 4, (if h = ir p then 1 else 0) * ((if x4 h (ir2 i j) = ir q then 1 else 0) * ((2 * Σ k ≺ nP, sg h (ir2 i j) (2 * k) * inz (pk (2 * k)) p * inz (pk (bar (2 * k))) q * tt i j (2 * k)) * G4 Z p q i j))
  --> ⊢ … = ∑ p ∈ range nM, ∑ q ∈ range nM, ∑ i ∈ range 12, ∑ j ∈ range 12, ∑ h ∈ range 4, (if h = ir p then 1 else 0) * ((if x4 h (ir2 i j) = ir q then 1 else 0) * ((2 * ∑ k ∈ range nP, sg h (ir2 i j) (2 * k) * inz (pk (2 * k)) p * inz (pk (bar (2 * k))) q * tt i j (2 * k)) * G4 Z p q i j))
  · simp only [Lx, In, mh, sum_tmul]; simp only [tmul_sum, smul_tmul_smul, G4, mm]; lin
    simp only [mul_sum, sum_mul]
    refine pull5 (sc' fun p => pull5 (sc' fun q => ?_)); /-> p q : ℕ  ⊢ (long) -/ sumperm
  --> ⊢ ∑ p ∈ range nM, ∑ q ∈ range nM, ∑ i ∈ range 12, ∑ j ∈ range 12, ∑ h ∈ range 4, (if h = ir p then 1 else 0) * ((if x4 h (ir2 i j) = ir q then 1 else 0) * ((2 * ∑ k ∈ range nP, sg h (ir2 i j) (2 * k) * inz (pk (2 * k)) p * inz (pk (bar (2 * k))) q * tt i j (2 * k)) * G4 Z p q i j)) = …
  refine sc' fun p => sc' fun q => sc' fun i => sc' fun j => ?_
  --> p q i j : ℕ  ⊢ … = II p q i j * G4 Z p q i j
  have : x4 (ir p) (ir2 i j) = ir q ↔ ir2 i j = ir2 p q :=
    ⟨fun h => by rw [ir2.eq_1 p q, ← h, x4_cancel' (ir2_lt _ _)], fun h => by rw [h, ir2, x4_cancel' (ir_lt _)]⟩
  simp +contextual only [ite_mul, one_mul, zero_mul, sum_ite_eq', mem_range, ir_lt, if_true, this, II, II0]
variable (E : Dict.Facts) (M : Mode.Facts) (P : Pair.Facts) (F : Tail.Facts)
include P F in
theorem sum_cm (f : ℕ → ℕ → ℝ) : Σ x ≺ 2 * nP, f (pk x) x = Σ k ≺ nF, Σ a ≺ cn k, f k (cm k a) := by
  rw [sc (n := nF) fun k hk => csr (F.2.2.1 k hk) (f k), sum_comm]; /-> ⊢ ∑ x ∈ range (2 * nP), f (pk x) x = ∑ y ∈ range (2 * nP), ∑ x ∈ range nF, if pk y = x then f x y else 0 -/ exact sc fun x hx => by simp [(P.1.2.2 x hx).1]
include P F in
theorem sum_cm2 (f : ℕ → ℕ → ℕ → ℕ → ℝ) : Σ x ≺ 2 * nP, Σ y ≺ 2 * nP, f (pk x) (pk y) x y = Σ k ≺ nF, Σ l ≺ nF, Σ a ≺ cn k, Σ b ≺ cn l, f k l (cm k a) (cm l b) := by
  rw [sum_cm P F fun k x => Σ y ≺ 2 * nP, f k (pk y) x y]; refine sc' fun k => (pull2 (sc' fun a => ?_)).symm
  --> k a : ℕ
  --> ⊢ ∑ a_1 ∈ range nF, ∑ b ∈ range (cn a_1), f k a_1 (cm k a) (cm a_1 b) = ∑ y ∈ range (2 * nP), f k (pk y) (cm k a) y
  exact (sum_cm P F fun l y => f k l (cm k a) y).symm
include P F in
theorem tail_c : Σ x ≺ 2 * nP, Lx Z Ou Qf x + Σ x ≺ 2 * nP, Lx Z Ou Pf x = Σ h ≺ 4, Σ k ≺ nF, (Σ i ≺ 12, Σ j ≺ 12, Z.Γ (Ou h k ⊗ₜ fQ Qf h k i j) (md i ⊗ₜ md j) +
    ∑ x ∈ St.T3, UT h k x * Z.Γ (Ou h k ⊗ₜ md x.2.2) (md x.1 ⊗ₜ md x.2.1)) := by
  have e (B : ℕ → ℕ → Fn) := sum_cm P F fun k x => Σ i ≺ 12, Σ j ≺ 12, Σ h ≺ 4, sg h (ir2 i j) x * tt i j x * Z.Γ (Ou h k ⊗ₜ B (x4 h (ir2 i j)) (pk (bar x))) (mm i j)
  --> e : ∀ (B : ℕ → ℕ → Space → ℝ), ∑ x ∈ range (2 * nP), ∑ i ∈ range 12, ∑ j ∈ range 12, ∑ h ∈ range 4, sg h (ir2 i j) x * tt i j x * (Z.Γ (Ou h (pk x) ⊗ₜ[ℝ] B (x4 h (ir2 i j)) (pk (bar x)))) (mm i j) = ∑ k ∈ range nF, ∑ a ∈ range (cn k), ∑ i ∈ range 12, ∑ j ∈ range 12, ∑ h ∈ range 4, sg h (ir2 i j) (cm k a) * tt i j (cm k a) * (Z.Γ (Ou h k ⊗ₜ[ℝ] B (x4 h (ir2 i j)) (pk (bar (cm k a))))) (mm i j)
  unfold Lx; rw [e, e, ← sum_add_distrib]; refine (pull2 (sc' fun k => ?_)).symm
  --> k : ℕ  ⊢ (long)
  rw [sum_add_distrib]; congr 1
  --> ⊢ ∑ x ∈ range 4, ∑ i ∈ range 12, ∑ j ∈ range 12, (Z.Γ (Ou x k ⊗ₜ[ℝ] fQ Qf x k i j)) (md i ⊗ₜ[ℝ] md j) = ∑ a ∈ range (cn k), ∑ i ∈ range 12, ∑ j ∈ range 12, ∑ h ∈ range 4, sg h (ir2 i j) (cm k a) * tt i j (cm k a) * (Z.Γ (Ou h k ⊗ₜ[ℝ] Qf (x4 h (ir2 i j)) (pk (bar (cm k a))))) (mm i j)
  · simp only [fQ, tmul_sum, tmul_smul, mm]; lin; /-> ⊢ ∑ x ∈ range 4, ∑ x_1 ∈ range 12, ∑ x_2 ∈ range 12, ∑ x_3 ∈ range (cn k), sg x (ir2 x_1 x_2) (cm k x_3) * tt x_1 x_2 (cm k x_3) * (Z.Γ (Ou x k ⊗ₜ[ℝ] Qf (x4 x (ir2 x_1 x_2)) (pk (bar (cm k x_3))))) (md x_1 ⊗ₜ[ℝ] md x_2) = ∑ a ∈ range (cn k), ∑ i ∈ range 12, ∑ j ∈ range 12, ∑ h ∈ range 4, … * … (md i ⊗ₜ[ℝ] md j) -/ sumperm
  --> ⊢ ∑ x ∈ range 4, ∑ x_1 ∈ St.T3, UT x k x_1 * (Z.Γ (Ou x k ⊗ₜ[ℝ] md x_1.2.2)) (md x_1.1 ⊗ₜ[ℝ] md x_1.2.1) = ∑ a ∈ range (cn k), ∑ i ∈ range 12, ∑ j ∈ range 12, ∑ h ∈ range 4, sg h (ir2 i j) (cm k a) * tt i j (cm k a) * (Z.Γ (Ou h k ⊗ₜ[ℝ] Pf (x4 h (ir2 i j)) (pk (bar (cm k a))))) (mm i j)
  simp only [St.T3, sum_product, UT, Pf, mh, tmul_sum, tmul_smul, mm]; lin
  refine pull2 (pull2 (sc' fun i => pull2 (pull2 (sc' fun j => ?_)).symm)).symm
  --> i j : ℕ
  --> ⊢ ∑ a ∈ range 4, ∑ x ∈ range 12, (if a = ir3 i j x then Ut i j x k else 0) * (Z.Γ (Ou a k ⊗ₜ[ℝ] md x)) (md i ⊗ₜ[ℝ] md j) = ∑ a ∈ range (cn k), ∑ x ∈ range 4, sg x (ir2 i j) (cm k a) * tt i j (cm k a) * ∑ x_1 ∈ range 12, pz (pk (bar (cm k a))) x_1 * ((if x4 x (ir2 i j) = ir x_1 then 1 else 0) * (Z.Γ (Ou x k ⊗ₜ[ℝ] md x_1)) (md i ⊗ₜ[ℝ] md j))
  simp only [mul_sum]
  --> ⊢ … = ∑ x ∈ range (cn k), ∑ x_1 ∈ range 4, ∑ i_1 ∈ range 12, sg x_1 (ir2 i j) (cm k x) * tt i j (cm k x) * (pz (pk (bar (cm k x))) i_1 * ((if x4 x_1 (ir2 i j) = ir i_1 then 1 else 0) * (Z.Γ (Ou x_1 k ⊗ₜ[ℝ] md i_1)) (md i ⊗ₜ[ℝ] md j)))
  refine (pull2 (sc fun h hh => pull2 (sc' fun n => ?_))).symm
  --> h : ℕ;  hh : h < 4;  n : ℕ
  --> ⊢ ∑ a ∈ range (cn k), sg h (ir2 i j) (cm k a) * tt i j (cm k a) * (pz (pk (bar (cm k a))) n * ((if x4 h (ir2 i j) = ir n then 1 else 0) * (Z.Γ (Ou h k ⊗ₜ[ℝ] md n)) (md i ⊗ₜ[ℝ] md j))) = (if h = ir3 i j n then Ut i j n k else 0) * (Z.Γ (Ou h k ⊗ₜ[ℝ] md n)) (md i ⊗ₜ[ℝ] md j)
  have : x4 h (ir2 i j) = ir n ↔ h = ir3 i j n := ⟨fun e => by rw [ir3, ← e, x4_cancel hh], fun e => by rw [e, ir3, x4_cancel (ir_lt _)]⟩
  simp only [this]; split_ifs with e
  --> e : h = ir3 i j n
  --> ⊢ ∑ x ∈ range (cn k), sg h (ir2 i j) (cm k x) * tt i j (cm k x) * (pz (pk (bar (cm k x))) n * (1 * …)) = Ut i j n k * …
  · rw [Ut, e]; /-> ⊢ ∑ x ∈ range (cn k), sg (ir3 i j n) (ir2 i j) (cm k x) * tt i j (cm k x) * (pz (pk (bar (cm k x))) n * (1 * (Z.Γ (Ou (ir3 i j n) k ⊗ₜ[ℝ] md n)) (md i ⊗ₜ[ℝ] md j))) = (∑ a ∈ range (cn k), sg (ir3 i j n) (ir2 i j) (cm k a) * tt i j (cm k a) * pz (pk (bar (cm k a))) n) * (Z.Γ (Ou (ir3 i j n) k ⊗ₜ[ℝ] md n)) (md i ⊗ₜ[ℝ] md j) -/ sums
  --> e : ¬h = ir3 i j n
  --> ⊢ ∑ x ∈ range (cn k), sg h (ir2 i j) (cm k x) * tt i j (cm k x) * (pz (pk (bar (cm k x))) n * (0 * …)) = 0 * …
  · simp
include E M in
theorem tail_d (h k) (w : Fn) : ∑ x ∈ St.T3, UT h k x * (2 * ip (md x.2.2) (md x.2.1) * Z.γ w (md x.1) - ip (md x.2.2) (md x.1) * Z.γ w (md x.2.1)) = Σ i ≺ 12, sing i k * Z.γ (mh h i) w := by
  have a (i j) : ir3 j i j = ir i := x4_cancel' (ir_lt _)
  have b (i j) : ir3 i j j = ir i := by rw [ir3, ir2_comm]; /-> ⊢ x4 (ir j) (ir2 j i) = ir i -/ exact a i j
  simp only [St.T3, sum_product]
  --> ⊢ ∑ x ∈ range 12, ∑ x_1 ∈ range 12, ∑ x_2 ∈ range 12, UT h k (x, x_1, x_2) * (2 * (ip (md x_2)) (md x_1) * (Z.γ w) (md x) - (ip (md x_2)) (md x) * (Z.γ w) (md x_1)) = …
  rw [sc fun i hi => sc fun j hj => sc fun n hn => by rw [md_on12 E M n hn j hj, md_on12 E M n hn i hi]]
  --> ⊢ ∑ i ∈ range 12, ∑ i_1 ∈ range 12, ∑ i_2 ∈ range 12, UT h k (i, i_1, i_2) * ((2 * if i_2 = i_1 then 1 else 0) * (Z.γ w) (md i) - (if i_2 = i then 1 else 0) * (Z.γ w) (md i_1)) = …
  simp only [mul_sub, sum_sub_distrib]; dsum
  --> ⊢ ∑ x ∈ range 12, ∑ x_1 ∈ range 12, UT h k (x, x_1, x_1) * (2 * (Z.γ w) (md x)) - ∑ x ∈ range 12, ∑ x_1 ∈ range 12, UT h k (x, x_1, x) * (Z.γ w) (md x_1) = …
  rw [sum_comm (f := fun i j => UT h k (i, j, i) * _), ← sum_sub_distrib]; refine sc' fun i => ?_
  --> i : ℕ
  --> ⊢ ∑ x ∈ range 12, UT h k (i, x, x) * (2 * (Z.γ w) (md i)) - ∑ x ∈ range 12, UT h k (x, i, x) * (Z.γ w) (md i) = sing i k * (Z.γ (mh h i)) w
  rw [sing, sum_mul, ← sum_sub_distrib]; refine sc' fun j => ?_
  --> j : ℕ
  --> ⊢ UT h k (i, j, j) * (2 * (Z.γ w) (md i)) - UT h k (j, i, j) * (Z.γ w) (md i) = (2 * Ut i j j k - Ut j i j k) * (Z.γ (mh h i)) w
  simp only [UT, a, b, mh, Z.γ_comm w]; lin; /-> ⊢ (if h = ir i then Ut i j j k else 0) * (2 * (Z.γ (md i)) w) - (if h = ir i then Ut j i j k else 0) * (Z.γ (md i)) w = (2 * Ut i j j k - Ut j i j k) * ((if h = ir i then 1 else 0) * (Z.γ (md i)) w) -/ split_ifs <;> ring
include P F in
theorem tail_e (Qf : ℕ → ℕ → Fn) (B : Bil Fn) (h i j i' j') : Σ k ≺ nF, Σ l ≺ nF, GG h k l * B (fQ Qf h k i j) (fQ Qf h l i' j') = Σ x ≺ 2 * nP, Σ y ≺ 2 * nP,
    sg h (ir2 i j) x * sg h (ir2 i' j') y * GG h (pk x) (pk y) * B (Qf (x4 h (ir2 i j)) (pk (bar x))) (Qf (x4 h (ir2 i' j')) (pk (bar y))) * (tt i j x * tt i' j' y) := by
  rw [sum_cm2 P F fun k l x y => sg h (ir2 i j) x * sg h (ir2 i' j') y * GG h k l * B (Qf (x4 h (ir2 i j)) (pk (bar x))) (Qf (x4 h (ir2 i' j')) (pk (bar y))) * (tt i j x * tt i' j' y)]
  --> ⊢ … = ∑ k ∈ range nF, ∑ l ∈ range nF, ∑ a ∈ range (cn k), ∑ b ∈ range (cn l), sg h (ir2 i j) (cm k a) * sg h (ir2 i' j') (cm l b) * GG h k l * (B (Qf (x4 h (ir2 i j)) (pk (bar (cm k a))))) (Qf (x4 h (ir2 i' j')) (pk (bar (cm l b)))) * (tt i j (cm k a) * tt i' j' (cm l b))
  refine sc' fun k => sc' fun l => ?_; unfold fQ; lin; /-> k l : ℕ  ⊢ GG h k l * ∑ x ∈ range (cn l), sg h (ir2 i' j') (cm l x) * tt i' j' (cm l x) * ∑ x_1 ∈ range (cn k), sg h (ir2 i j) (cm k x_1) * tt i j (cm k x_1) * (B (Qf (x4 h (ir2 i j)) (pk (bar (cm k x_1))))) (Qf (x4 h (ir2 i' j')) (pk (bar (cm l x)))) = … -/ sums
include E M in
theorem ip_QQ {h h' k l} (hh : h < 4) (hh' : h' < 4) (hk : k < nD) (hl : l < nD) : ip (Qf h k) (Qf h' l) = if h = h' then SQ h k l else 0 := by
  have a (p) (hp : p < nM) : ip (md p) (Qf h' l) = if h' = ir p then Sm l p / 2 + qz l p else 0 := by
    unfold Qf mh; lin; rw [ip_comm, ip_Dm E M hh' hl hp, sc fun q hq => by rw [md_on E M p hp q hq, ← mul_assoc, mul_boole]]
    --> ⊢ ((1 / 2 * if h' = ir p then Sm l p else 0) + ∑ i ∈ range nM, if p = i then qz l i * if h' = ir i then 1 else 0 else 0) = …
    rw [sum_ite_eq, if_pos (mem_range.2 hp)]; /-> ⊢ (… + qz l p * if h' = ir p then 1 else 0) = … -/ split_ifs <;> ring
  rw [Qf.eq_1 h k]; unfold mh; lin; rw [sc fun p hp => by rw [a p hp]]
  --> ⊢ 1 / 2 * (ip (D h k)) (Qf h' l) + ∑ i ∈ range nM, qz k i * ((if h = ir i then 1 else 0) * if h' = ir i then Sm l i / 2 + qz l i else 0) = if h = h' then SQ h k l else 0
  unfold Qf mh; lin; rw [ip_DD E hh hh' hk hl, sc fun p hp => by rw [ip_Dm E M hh hk hp]]
  --> ⊢ 1 / 2 * ((1 / 2 * if h = h' then DS h k l else 0) + ∑ i ∈ range nM, qz l i * ((if h' = ir i then 1 else 0) * if h = ir i then Sm k i else 0)) + … = if h = h' then SQ h k l else 0
  split_ifs with e
  --> e : h = h'  ⊢ 1 / 2 * (1 / 2 * DS h k l + …) + … = SQ h k l
  · subst e; rw [SQ, mul_add, add_assoc, mul_sum, ← sum_add_distrib]; congr 1; /-> hh' : h < 4;  a : ∀ p < nM, (ip (md p)) (Qf h l) = if h = ir p then Sm l p / 2 + qz l p else 0  ⊢ 1 / 2 * (1 / 2 * DS h k l) = DS h k l / 4 -/ ring
    --> hh' : h < 4;  a : ∀ p < nM, (ip (md p)) (Qf h l) = if h = ir p then Sm l p / 2 + qz l p else 0
    --> ⊢ ∑ x ∈ range nM, (1 / 2 * (qz l x * ((if h = ir x then 1 else 0) * if h = ir x then Sm k x else 0)) + qz k x * ((if h = ir x then 1 else 0) * if h = ir x then Sm l x / 2 + qz l x else 0)) = ∑ p ∈ range nM, if h = ir p then qz k p * (Sm l p / 2 + qz l p) + qz l p * Sm k p / 2 else 0
    exact sc' fun p => by split_ifs <;> ring
  --> e : ¬h = h'  ⊢ 1 / 2 * (1 / 2 * 0 + …) + … = 0
  · rw [sum_eq_zero, sum_eq_zero]; /-> ⊢ 1 / 2 * (1 / 2 * 0 + 0) + 0 = 0 -/ simp
    --> ⊢ ∀ x ∈ range nM, qz k x * ((if h = ir x then 1 else 0) * if h' = ir x then Sm l x / 2 + qz l x else 0) = 0
    all_goals intro p _; split_ifs <;> first | omega | simp
theorem TT_gram (f : ℕ → ℝ) (x y) : Σ H ≺ 4, f H * Z.Γ (TT H x) (TT H y) = Σ i ≺ 12, Σ j ≺ 12, Σ k ≺ 12, Σ l ≺ 12,
    G4 Z i j k l * ((if ir2 i j = ir2 k l then 1 else 0) * (tt i j x * (f (ir2 k l) * tt k l y))) := by
  simp only [TT.eq_1 _ x]; lin; simp only [TT]; lin; simp only [mul_sum]
  --> ⊢ ∑ x_1 ∈ range 4, ∑ x_2 ∈ range 12, ∑ x_3 ∈ range 12, ∑ x_4 ∈ range 12, ∑ i ∈ range 12, f x_1 * ((if ir2 x_2 x_3 = x_1 then tt x_2 x_3 x else 0) * ((if ir2 x_4 i = x_1 then tt x_4 i y else 0) * (Z.Γ (mm x_2 x_3)) (mm x_4 i))) = …
  refine pull2 (sc' fun i => pull2 (sc' fun j => pull2 (sc' fun k => pull2 (sc' fun l => ?_))))
  --> i j k l : ℕ
  --> ⊢ ∑ a ∈ range 4, f a * ((if ir2 i j = a then tt i j x else 0) * ((if ir2 k l = a then tt k l y else 0) * (Z.Γ (mm i j)) (mm k l))) = …
  rw [pick (ir2_lt k l) fun b _ h => by simp [h.symm], if_pos rfl, G4]; /-> ⊢ f (ir2 k l) * ((if ir2 i j = ir2 k l then tt i j x else 0) * (tt k l y * (Z.Γ (mm i j)) (mm k l))) = (Z.Γ (mm i j)) (mm k l) * … -/ split_ifs <;> ring
theorem TT_bar (H x) : TT H (bar x) = Σ i ≺ 12, Σ j ≺ 12, (if ir2 i j = H then tt i j x else 0) • mm j i :=
  pull2 (sc' fun i => sc' fun j => by rw [tt_bar, ir2_comm])
include E M P F in
theorem tail_f : 1 / 2 * Σ H ≺ 4, Σ x ≺ 2 * nP, Σ y ≺ 2 * nP, PhiR H x y * Z.Γ (TT H x) (TT H y) +
    (1 + eta) * Σ h ≺ 4, Σ a ≺ nF, Σ b ≺ nF, GG h a b * Σ i ≺ 12, Σ j ≺ 12, Σ k ≺ 12, Σ l ≺ 12, Z.Γ (md i ⊗ₜ md j) (md k ⊗ₜ md l) * ip (fQ Qf h a i j) (fQ Qf h b k l) =
    Σ i ≺ 12, Σ j ≺ 12, Σ k ≺ 12, Σ l ≺ 12, Gram i j k l * G4 Z i j k l := by
  have pl {x} (hx : x < 2 * nP) : pk (bar x) < nD := (P.1.2.2 _ (bar_lt hx)).1.trans_le P.1.2.1
  have e : Σ h ≺ 4, Σ a ≺ nF, Σ b ≺ nF, GG h a b * Σ i ≺ 12, Σ j ≺ 12, Σ k ≺ 12, Σ l ≺ 12, Z.Γ (md i ⊗ₜ md j) (md k ⊗ₜ md l) * ip (fQ Qf h a i j) (fQ Qf h b k l) =
      Σ x ≺ 2 * nP, Σ y ≺ 2 * nP, Σ H ≺ 4, phi H x y * Z.Γ (TT H x) (TT H y) := by
    simp only [TT_gram, mul_sum]
    iterate 4 refine pull4 (pull3 (sc' fun _ => Eq.symm ?_)).symm
    --> x✝³ x✝² x✝¹ x✝ : ℕ
    --> ⊢ ∑ a ∈ range 4, ∑ b ∈ range nF, ∑ c ∈ range nF, GG a b c * ((Z.Γ (md x✝³ ⊗ₜ[ℝ] md x✝²)) (md x✝¹ ⊗ₜ[ℝ] md x✝) * (ip (fQ Qf a b x✝³ x✝²)) (fQ Qf a c x✝¹ x✝)) = ∑ a ∈ range (2 * nP), ∑ b ∈ range (2 * nP), G4 Z x✝³ x✝² x✝¹ x✝ * ((if ir2 x✝³ x✝² = ir2 x✝¹ x✝ then 1 else 0) * (tt x✝³ x✝² a * (phi (ir2 x✝¹ x✝) a b * tt x✝¹ x✝ b)))
    rename_i i j k l
    --> i j k l : ℕ
    --> ⊢ ∑ a ∈ range 4, ∑ b ∈ range nF, ∑ c ∈ range nF, GG a b c * ((Z.Γ (md i ⊗ₜ[ℝ] md j)) (md k ⊗ₜ[ℝ] md l) * (ip (fQ Qf a b i j)) (fQ Qf a c k l)) = ∑ a ∈ range (2 * nP), ∑ b ∈ range (2 * nP), G4 Z i j k l * ((if ir2 i j = ir2 k l then 1 else 0) * (tt i j a * (phi (ir2 k l) a b * tt k l b)))
    trans G4 Z i j k l * Σ h ≺ 4, Σ a ≺ nF, Σ b ≺ nF, GG h a b * ip (fQ Qf h a i j) (fQ Qf h b k l)
    --> ⊢ … = G4 Z i j k l * ∑ h ∈ range 4, ∑ a ∈ range nF, ∑ b ∈ range nF, GG h a b * (ip (fQ Qf h a i j)) (fQ Qf h b k l)
    · unfold G4 mm; /-> ⊢ … = (Z.Γ (md i ⊗ₜ[ℝ] md j)) (md k ⊗ₜ[ℝ] md l) * … -/ sums
    --> ⊢ G4 Z i j k l * ∑ h ∈ range 4, ∑ a ∈ range nF, ∑ b ∈ range nF, GG h a b * (ip (fQ Qf h a i j)) (fQ Qf h b k l) = …
    simp only [tail_e P F, ← mul_sum _ _ (G4 Z i j k l)]; congr 1
    --> ⊢ ∑ x ∈ range 4, ∑ x_1 ∈ range (2 * nP), ∑ y ∈ range (2 * nP), sg x (ir2 i j) x_1 * sg x (ir2 k l) y * GG x (pk x_1) (pk y) * (ip (Qf (x4 x (ir2 i j)) (pk (bar x_1)))) (Qf (x4 x (ir2 k l)) (pk (bar y))) * (tt i j x_1 * tt k l y) = ∑ i_1 ∈ range (2 * nP), ∑ i_2 ∈ range (2 * nP), … * (tt i j i_1 * (phi (ir2 k l) i_1 i_2 * tt k l i_2))
    refine pull2 (sc fun x hx => pull2 (sc fun y hy => ?_))
    --> x : ℕ;  hx : x < 2 * nP;  y : ℕ;  hy : y < 2 * nP
    --> ⊢ ∑ a ∈ range 4, sg a (ir2 i j) x * sg a (ir2 k l) y * GG a (pk x) (pk y) * (ip (Qf (x4 a (ir2 i j)) (pk (bar x)))) (Qf (x4 a (ir2 k l)) (pk (bar y))) * (tt i j x * tt k l y) = … * (tt i j x * (phi (ir2 k l) x y * tt k l y))
    have this (h : ℕ) : x4 h (ir2 i j) = x4 h (ir2 k l) ↔ ir2 i j = ir2 k l := ⟨fun e => by rw [← x4_cancel' (b := h) (ir2_lt i j), e, x4_cancel' (ir2_lt _ _)], congrArg _⟩
    simp only [ip_QQ E M (x4_lt _ _) (x4_lt _ _) (pl hx) (pl hy), this]; split_ifs with e
    --> e : ir2 i j = ir2 k l
    --> ⊢ ∑ x_1 ∈ range 4, sg x_1 (ir2 i j) x * sg x_1 (ir2 k l) y * GG x_1 (pk x) (pk y) * SQ (x4 x_1 (ir2 i j)) (pk (bar x)) (pk (bar y)) * (tt i j x * tt k l y) = 1 * …
    · rw [e, phi]; /-> ⊢ ∑ x_1 ∈ range 4, sg x_1 (ir2 k l) x * sg x_1 (ir2 k l) y * GG x_1 (pk x) (pk y) * SQ (x4 x_1 (ir2 k l)) (pk (bar x)) (pk (bar y)) * (tt i j x * tt k l y) = 1 * (tt i j x * ((∑ h ∈ range 4, sg h (ir2 k l) x * sg h (ir2 k l) y * GG h (pk x) (pk y) * SQ (x4 h (ir2 k l)) (pk (bar x)) (pk (bar y))) * tt k l y)) -/ sums
    --> e : ¬ir2 i j = ir2 k l
    --> ⊢ ∑ x_1 ∈ range 4, sg x_1 (ir2 i j) x * sg x_1 (ir2 k l) y * GG x_1 (pk x) (pk y) * 0 * (tt i j x * tt k l y) = 0 * …
    · simp
  have tb (H x y) : Z.Γ (TT H (bar x)) (TT H (bar y)) = Z.Γ (TT H x) (TT H y) := by
    rw [TT_bar, TT_bar]; unfold TT; lin; simp only [mul_sum]
    --> ⊢ ∑ x_1 ∈ range 12, ∑ x_2 ∈ range 12, ∑ x_3 ∈ range 12, ∑ i ∈ range 12, (if ir2 x_1 x_2 = H then tt x_1 x_2 y else 0) * ((if ir2 x_3 i = H then tt x_3 i x else 0) * (Z.Γ (mm i x_3)) (mm x_2 x_1)) = ∑ x_1 ∈ range 12, ∑ x_2 ∈ range 12, ∑ x_3 ∈ range 12, ∑ i ∈ range 12, (if ir2 x_1 x_2 = H then tt x_1 x_2 y else 0) * ((if ir2 x_3 i = H then tt x_3 i x else 0) * (Z.Γ (mm x_3 i)) (mm x_1 x_2))
    exact sc' fun _ => sc' fun _ => sc' fun _ => sc' fun _ => by unfold mm; /-> ⊢ (if ir2 x✝³ x✝² = H then tt x✝³ x✝² y else 0) * ((if ir2 x✝¹ x✝ = H then tt x✝¹ x✝ x else 0) * (Z.Γ (md x✝ ⊗ₜ[ℝ] md x✝¹)) (md x✝² ⊗ₜ[ℝ] md x✝³)) = (if ir2 x✝³ x✝² = H then tt x✝³ x✝² y else 0) * ((if ir2 x✝¹ x✝ = H then tt x✝¹ x✝ x else 0) * (Z.Γ (md x✝¹ ⊗ₜ[ℝ] md x✝)) (md x✝³ ⊗ₜ[ℝ] md x✝²)) -/ rw [Z.Γ_swap]
  have e2 : Σ x ≺ 2 * nP, Σ y ≺ 2 * nP, Σ H ≺ 4, phi H x y * Z.Γ (TT H x) (TT H y) = Σ x ≺ 2 * nP, Σ y ≺ 2 * nP, Σ H ≺ 4, phi H (bar x) (bar y) * Z.Γ (TT H x) (TT H y) := by
    rw [← sum_bar]; refine sc' fun x => ?_; rw [← sum_bar]; /-> x : ℕ  ⊢ ∑ x_1 ∈ range (2 * nP), ∑ H ∈ range 4, phi H (bar x) (bar x_1) * (Z.Γ (TT H (bar x))) (TT H (bar x_1)) = … -/ simp only [tb]
  have pc (H) {x y} (hx : x < 2 * nP) (hy : y < 2 * nP) : phi H x y = phi H y x := sc' fun h => by
    --> H x y : ℕ;  hx : x < 2 * nP;  hy : y < 2 * nP;  h : ℕ
    --> ⊢ sg h H x * sg h H y * GG h (pk x) (pk y) * SQ (x4 h H) (pk (bar x)) (pk (bar y)) = sg h H y * sg h H x * GG h (pk y) (pk x) * SQ (x4 h H) (pk (bar y)) (pk (bar x))
    have := ip_comm (Qf (x4 h H) (pk (bar x))) (Qf (x4 h H) (pk (bar y)))
    --> this : (ip (Qf (x4 h H) (pk (bar x)))) (Qf (x4 h H) (pk (bar y))) = (ip (Qf (x4 h H) (pk (bar y)))) (Qf (x4 h H) (pk (bar x)))
    rw [ip_QQ E M (x4_lt _ _) (x4_lt _ _) (pl hx) (pl hy), ip_QQ E M (x4_lt _ _) (x4_lt _ _) (pl hy) (pl hx), if_pos rfl, if_pos rfl] at this
    --> this : SQ (x4 h H) (pk (bar x)) (pk (bar y)) = SQ (x4 h H) (pk (bar y)) (pk (bar x))
    rw [this, GG_comm]; /-> ⊢ sg h H x * sg h H y * GG h (pk y) (pk x) * … = sg h H y * sg h H x * GG h (pk y) (pk x) * SQ (x4 h H) (pk (bar y)) (pk (bar x)) -/ ring
  trans Σ x ≺ 2 * nP, Σ y ≺ 2 * nP, Σ H ≺ 4, PhiT H (idx x y) * Z.Γ (TT H x) (TT H y)
  --> ⊢ … = ∑ x ∈ range (2 * nP), ∑ y ∈ range (2 * nP), ∑ H ∈ range 4, PhiT H (idx x y) * (Z.Γ (TT H x)) (TT H y)
  · rw [e, show 1 + eta = eth + eth by unfold eth; ring, add_mul]; nth_rw 1 [e2]
    --> ⊢ … + (eth * ∑ x ∈ range (2 * nP), ∑ y ∈ range (2 * nP), ∑ H ∈ range 4, phi H (bar x) (bar y) * (Z.Γ (TT H x)) (TT H y) + eth * ∑ x ∈ range (2 * nP), ∑ y ∈ range (2 * nP), ∑ H ∈ range 4, phi H x y * (Z.Γ (TT H x)) (TT H y)) = …
    rw [pull2 (s := range 4) (sc' fun _ => pull2 rfl)]; simp only [mul_sum, ← sum_add_distrib]
    --> ⊢ ∑ x ∈ range (2 * nP), ∑ x_1 ∈ range (2 * nP), ∑ x_2 ∈ range 4, (1 / 2 * (PhiR x_2 x x_1 * (Z.Γ (TT x_2 x)) (TT x_2 x_1)) + (eth * (phi x_2 (bar x) (bar x_1) * (Z.Γ (TT x_2 x)) (TT x_2 x_1)) + eth * (phi x_2 x x_1 * (Z.Γ (TT x_2 x)) (TT x_2 x_1)))) = …
    refine sc fun x hx => sc fun y hy => sc' fun H => ?_
    --> x : ℕ;  hx : x < 2 * nP;  y : ℕ;  hy : y < 2 * nP;  H : ℕ
    --> ⊢ 1 / 2 * (PhiR H x y * (Z.Γ (TT H x)) (TT H y)) + (eth * (phi H (bar x) (bar y) * (Z.Γ (TT H x)) (TT H y)) + eth * (phi H x y * (Z.Γ (TT H x)) (TT H y))) = …
    rw [PhiT, unpack P (f := phiT H) hx hy (by rw [phiT, phiT, PhiR_comm, pc H hx hy, pc H (bar_lt hx) (bar_lt hy)]) fun x y => by simp only [phiT, PhiR_bar, bar_bar]; ring, phiT]; /-> ⊢ … = (0.5 * PhiR H x y + eth * (phi H x y + phi H (bar x) (bar y))) * (Z.Γ (TT H x)) (TT H y) -/ ring
  --> ⊢ ∑ x ∈ range (2 * nP), ∑ y ∈ range (2 * nP), ∑ H ∈ range 4, PhiT H (idx x y) * (Z.Γ (TT H x)) (TT H y) = …
  rw [half _ (fun x y => by simp only [idx_comm x, Z.Γ_comm (TT _ x)]) fun x y => by simp only [idx_bar, tb]]
  --> ⊢ 2 * ∑ k ∈ range nP, (2 * ∑ y ∈ range (2 * k), ∑ H ∈ range 4, PhiT H (idx (2 * k) y) * (Z.Γ (TT H (2 * k))) (TT H y) + ∑ t ∈ range 2, ∑ H ∈ range 4, PhiT H (idx (2 * k) (2 * k + t)) * (Z.Γ (TT H (2 * k))) (TT H (2 * k + t))) = …
  simp only [TT_gram, sum_comm (t := range 12) (s := range (2 * _)), sum_comm (t := range 12) (s := range 2), mul_sum (range 12), ← sum_add_distrib (s := range 12), sum_comm (t := range 12) (s := range nP)]
  refine sc' fun i => sc' fun j => sc' fun k => sc' fun l => ?_
  --> i j k l : ℕ
  --> ⊢ 2 * ∑ x ∈ range nP, (2 * ∑ x_1 ∈ range (2 * x), G4 Z i j k l * ((if ir2 i j = ir2 k l then 1 else 0) * (tt i j (2 * x) * (PhiT (ir2 k l) (idx (2 * x) x_1) * tt k l x_1))) + ∑ x_1 ∈ range 2, G4 Z i j k l * ((if ir2 i j = ir2 k l then 1 else 0) * (tt i j (2 * x) * (PhiT (ir2 k l) (idx (2 * x) (2 * x + x_1)) * tt k l (2 * x + x_1))))) = Gram i j k l * G4 Z i j k l
  unfold Gram; split_ifs
  --> h✝ : ir2 i j = ir2 k l
  --> ⊢ 2 * ∑ x ∈ range nP, (2 * ∑ x_1 ∈ range (2 * x), G4 Z i j k l * (1 * …) + ∑ x_1 ∈ range 2, G4 Z i j k l * (1 * …)) = (2 * ∑ a ∈ range nP, tt i j (2 * a) * XT a k l) * G4 Z i j k l
  · simp only [← mul_sum, XT, xt0]; rw [mul_sum, mul_sum, sum_mul]; exact sc' fun _ => by ring
  --> h✝ : ¬ir2 i j = ir2 k l
  --> ⊢ 2 * ∑ x ∈ range nP, (2 * ∑ x_1 ∈ range (2 * x), G4 Z i j k l * (0 * …) + ∑ x_1 ∈ range 2, G4 Z i j k l * (0 * …)) = 0 * G4 Z i j k l
  · simp
theorem Pen_comm (h k l) : Pen h k l = Pen h l k := by simp only [Pen, max_comm, min_comm]
include P F in
theorem tail_g : Σ h ≺ 4, Σ a ≺ nF, Σ b ≺ nF, GG h a b * Σ i ≺ 12, Σ j ≺ 12, (1 / om i j + 1 / om j i) * (2 * Z.γ (fQ Qy h a i j) (fQ Qy h b i j) - Z.γ (fQ Qy h a i j) (fQ Qy h b j i)) =
    Σ h ≺ 4, Σ k ≺ nF, Σ l ≺ nF, Pen h k l * Z.γ (Qy h k) (Qy h l) := by
  have oc (i j) : omw i j = omw j i := by unfold omw; /-> ⊢ 1 / om i j + 1 / om j i = 1 / om j i + 1 / om i j -/ ring
  have l0 {H} (hH : H < 4) (x y) : lam0 H x y = Σ i ≺ 12, Σ j ≺ 12, (if ir2 i j = H then omw i j else 0) * (tt i j x * (2 * tt i j y - tt j i y)) := by
    rw [← sum_range_div_mod]
    --> ⊢ lam0 H x y = ∑ p ∈ range (12 * 12), (if ir2 (p / 12) (p % 12) = H then omw (p / 12) (p % 12) else 0) * (tt (p / 12) (p % 12) x * (2 * tt (p / 12) (p % 12) y - tt (p % 12) (p / 12) y))
    exact (csr (F.2.2.2.1 H hH) fun a => tt (a / 12) (a % 12) x * (omw (a / 12) (a % 12) * (2 * tt (a / 12) (a % 12) y - tt (a % 12) (a / 12) y))).trans (sc' fun _ => by split_ifs <;> ring)
  have l1 {H x y} (hH : H < 4) (hx : x < 2 * nP) (hy : y < 2 * nP) : Lam H (idx x y) = lam0 H x y := by
    refine unpack P hx hy ?_ fun x y => ?_ <;> simp only [l0 hH, tt_bar]
    --> ⊢ ∑ i ∈ range 12, ∑ j ∈ range 12, (if ir2 i j = H then omw i j else 0) * (tt i j y * (2 * tt i j x - tt j i x)) = ∑ i ∈ range 12, ∑ j ∈ range 12, (if ir2 i j = H then omw i j else 0) * (tt i j x * (2 * tt i j y - tt j i y))
    · simp only [mul_sub, sum_sub_distrib]; congr 1; /-> ⊢ ∑ x_1 ∈ range 12, ∑ x_2 ∈ range 12, (if ir2 x_1 x_2 = H then omw x_1 x_2 else 0) * (tt x_1 x_2 y * (2 * tt x_1 x_2 x)) = ∑ x_1 ∈ range 12, ∑ x_2 ∈ range 12, (if ir2 x_1 x_2 = H then omw x_1 x_2 else 0) * (tt x_1 x_2 x * (2 * tt x_1 x_2 y)) -/ sumperm
      --> ⊢ ∑ x_1 ∈ range 12, ∑ x_2 ∈ range 12, (if ir2 x_1 x_2 = H then omw x_1 x_2 else 0) * (tt x_1 x_2 y * tt x_2 x_1 x) = ∑ x_1 ∈ range 12, ∑ x_2 ∈ range 12, (if ir2 x_1 x_2 = H then omw x_1 x_2 else 0) * (tt x_1 x_2 x * tt x_2 x_1 y)
      exact pull2 (sc' fun i => sc' fun j => by rw [oc, ir2_comm]; /-> i j : ℕ  ⊢ (if ir2 i j = H then omw i j else 0) * (tt j i y * tt i j x) = (if ir2 i j = H then omw i j else 0) * (tt i j x * tt j i y) -/ ring)
    --> hx : x✝ < 2 * nP;  hy : y✝ < 2 * nP
    --> ⊢ ∑ x_1 ∈ range 12, ∑ x_2 ∈ range 12, (if ir2 x_1 x_2 = H then omw x_1 x_2 else 0) * (tt x_2 x_1 x * (2 * tt x_2 x_1 y - tt x_1 x_2 y)) = ∑ i ∈ range 12, ∑ j ∈ range 12, (if ir2 i j = H then omw i j else 0) * (tt i j x * (2 * tt i j y - tt j i y))
    · exact pull2 (sc' fun i => sc' fun j => by rw [oc, ir2_comm])
  have p (h k l) : Pen h k l = Σ a ≺ cn k, Σ b ≺ cn l, pen1 h (bar (cm k a)) (bar (cm l b)) :=
    lower (f := fun k l => Σ a ≺ cn k, Σ b ≺ cn l, pen1 h (bar (cm k a)) (bar (cm l b))) (pull2 (sc' fun _ => sc' fun _ => sc' fun _ => by rw [GG_comm, idx_comm]; /-> h k l x✝² x✝¹ x✝ : ℕ  ⊢ sg (x4 h x✝) x✝ (bar (cm l x✝¹)) * sg (x4 h x✝) x✝ (bar (cm k x✝²)) * GG (x4 h x✝) (pk (bar (cm k x✝²))) (pk (bar (cm l x✝¹))) * Lam x✝ (idx (bar (cm k x✝²)) (bar (cm l x✝¹))) = sg (x4 h x✝) x✝ (bar (cm k x✝²)) * sg (x4 h x✝) x✝ (bar (cm l x✝¹)) * GG (x4 h x✝) (pk (bar (cm k x✝²))) (pk (bar (cm l x✝¹))) * Lam x✝ (idx (bar (cm k x✝²)) (bar (cm l x✝¹))) -/ ring))
  have q (h) : Σ k ≺ nF, Σ l ≺ nF, Pen h k l * Z.γ (Qy h k) (Qy h l) = Σ x ≺ 2 * nP, Σ y ≺ 2 * nP, pen1 h x y * Z.γ (Qy h (pk (bar x))) (Qy h (pk (bar y))) := by
    simp only [p, sum_mul]; rw [← sum_cm2 P F fun k l x y => pen1 h (bar x) (bar y) * Z.γ (Qy h k) (Qy h l), ← sum_bar]
    --> ⊢ ∑ x ∈ range (2 * nP), ∑ y ∈ range (2 * nP), pen1 h (bar (bar x)) (bar y) * (Z.γ (Qy h (pk (bar x)))) (Qy h (pk y)) = …
    refine sc' fun x => ?_; rw [← sum_bar]; /-> x : ℕ  ⊢ ∑ x_1 ∈ range (2 * nP), pen1 h (bar (bar x)) (bar (bar x_1)) * (Z.γ (Qy h (pk (bar x)))) (Qy h (pk (bar x_1))) = … -/ simp only [bar_bar]
  trans Σ h ≺ 4, Σ i ≺ 12, Σ j ≺ 12, omw i j * (2 * Σ a ≺ nF, Σ b ≺ nF, GG h a b * Z.γ (fQ Qy h a i j) (fQ Qy h b i j) - Σ a ≺ nF, Σ b ≺ nF, GG h a b * Z.γ (fQ Qy h a i j) (fQ Qy h b j i))
  --> ⊢ … = ∑ h ∈ range 4, ∑ i ∈ range 12, ∑ j ∈ range 12, omw i j * (2 * ∑ a ∈ range nF, ∑ b ∈ range nF, GG h a b * (Z.γ (fQ Qy h a i j)) (fQ Qy h b i j) - ∑ a ∈ range nF, ∑ b ∈ range nF, GG h a b * (Z.γ (fQ Qy h a i j)) (fQ Qy h b j i))
  · simp only [omw, mul_sum, ← sum_sub_distrib]; sumperm
  --> ⊢ ∑ h ∈ range 4, ∑ i ∈ range 12, ∑ j ∈ range 12, omw i j * (2 * ∑ a ∈ range nF, ∑ b ∈ range nF, GG h a b * … - ∑ a ∈ range nF, ∑ b ∈ range nF, GG h a b * …) = …
  simp only [tail_e P F, q]; simp only [mul_sum, ← sum_sub_distrib]
  refine pull4 (pull2 (sc fun x hx => pull2 (pull4 (sc fun y hy => ?_)).symm)).symm
  --> x : ℕ;  hx : x < 2 * nP;  y : ℕ;  hy : y < 2 * nP  ⊢ (long)
  simp only [pen1, sum_mul]; symm
  rw [sum_comm, sc fun H hH => (sum_x4 H _).symm.trans (sc fun h hh => by rw [x4_cancel hh, l1 hH hx hy, l0 hH])]
  simp only [mul_sum, sum_mul]
  refine pull2 (sc' fun h => pull2 (sc' fun i => pull2 (sc' fun j => ?_)))
  --> h i j : ℕ  ⊢ (long)
  rw [pick (ir2_lt i j) fun b _ h => by simp [h.symm], if_pos rfl, ir2_comm j i]; ring
include E M in
theorem tail_h : Σ h ≺ 4, Σ k ≺ nF, Σ l ≺ nF, GG h k l * ∑ x ∈ St.T3, ∑ y ∈ St.T3, UT h k x * UT h l y * Z.KP (md x.1) (md x.2.1) (md x.2.2) (md y.1) (md y.2.1) (md y.2.2) =
    Σ n ≺ 12, Σ p ≺ 12, H1 n p * Z.hγ (md n) (md p) + Σ a ≺ 12, Σ b ≺ 12, Σ c ≺ 12, Σ d ≺ 12, H2 a b c d * Z.hΓ (md a) (md b) (md c) (md d) := by
  trans ∑ x ∈ St.T3, ∑ y ∈ St.T3, UU x.1 x.2.1 x.2.2 y.1 y.2.1 y.2.2 * Z.KP (md x.1) (md x.2.1) (md x.2.2) (md y.1) (md y.2.1) (md y.2.2)
  --> ⊢ … = ∑ x ∈ St.T3, ∑ y ∈ St.T3, UU x.1 x.2.1 x.2.2 y.1 y.2.1 y.2.2 * Z.KP (md x.1) (md x.2.1) (md x.2.2) (md y.1) (md y.2.1) (md y.2.2)
  · generalize St.T3 = T; simp only [mul_sum]; refine pull4 (sc' fun x => pull4 (sc' fun y => ?_))
    --> T : Finset (ℕ × ℕ × ℕ);  x y : ℕ × ℕ × ℕ
    --> ⊢ ∑ a ∈ range 4, ∑ b ∈ range nF, ∑ c ∈ range nF, GG a b c * (UT a b x * UT a c y * …) = …
    rw [pick (ir3_lt y.1 y.2.1 y.2.2) fun b _ h => by simp [UT, h]]
    --> ⊢ ∑ b ∈ range nF, ∑ c ∈ range nF, GG (ir3 y.1 y.2.1 y.2.2) b c * (UT (ir3 y.1 y.2.1 y.2.2) b x * UT (ir3 y.1 y.2.1 y.2.2) c y * …) = …
    simp only [UT, UU, if_true, eq_comm (a := ir3 y.1 _ _)]; split_ifs
    --> h✝ : ir3 x.1 x.2.1 x.2.2 = ir3 y.1 y.2.1 y.2.2
    --> ⊢ ∑ x_1 ∈ range nF, ∑ x_2 ∈ range nF, GG (ir3 y.1 y.2.1 y.2.2) x_1 x_2 * (Ut x.1 x.2.1 x.2.2 x_1 * Ut y.1 y.2.1 y.2.2 x_2 * …) = (∑ a ∈ range nF, Ut x.1 x.2.1 x.2.2 a * GU y.1 y.2.1 y.2.2 a) * …
    · unfold GU gu0; /-> ⊢ … = (∑ a ∈ range nF, Ut x.1 x.2.1 x.2.2 a * ∑ l ∈ range nF, GG (ir3 y.1 y.2.1 y.2.2) a l * Ut y.1 y.2.1 y.2.2 l) * … -/ sums
    --> h✝ : ¬ir3 x.1 x.2.1 x.2.2 = ir3 y.1 y.2.1 y.2.2
    --> ⊢ ∑ x_1 ∈ range nF, ∑ x_2 ∈ range nF, GG (ir3 y.1 y.2.1 y.2.2) x_1 x_2 * (0 * Ut y.1 y.2.1 y.2.2 x_2 * …) = 0 * …
    · simp
  --> ⊢ ∑ x ∈ St.T3, ∑ y ∈ St.T3, UU x.1 x.2.1 x.2.2 y.1 y.2.1 y.2.2 * … = …
  have t3 (f : ℕ × ℕ × ℕ → ℝ) : ∑ x ∈ St.T3, f x = Σ i ≺ 12, Σ j ≺ 12, Σ n ≺ 12, f (i, j, n) := by simp only [St.T3, sum_product]
  simp only [t3]
  --> ⊢ ∑ x ∈ range 12, ∑ x_1 ∈ range 12, ∑ x_2 ∈ range 12, ∑ x_3 ∈ range 12, ∑ x_4 ∈ range 12, ∑ x_5 ∈ range 12, UU x x_1 x_2 x_3 x_4 x_5 * Z.KP (md x) (md x_1) (md x_2) (md x_3) (md x_4) (md x_5) = …
  have o := md_on12 E M
  --> o : ON 12 md
  rw [sc fun i hi => sc fun j hj => sc fun n hn => sc fun k hk => sc fun l hl => sc fun p hp => by rw [St.KP, o i hi k hk, o j hj l hl, o j hj k hk, o i hi l hl, o n hn p hp]]
  simp only [H1, H2, sum_mul]
  simp only [mul_add, mul_sub, add_mul, sub_mul, sum_add_distrib, sum_sub_distrib]; dsum
  have c {a1 a2 a3 a4 a5 a6 a7 b1 b2 b3 b4 b5 b6 b7 : ℝ} (_ : a1 = b1) (_ : a2 = b2) (_ : a3 = b3) (_ : a4 = b4) (_ : a5 = b5) (_ : a6 = b6) (_ : a7 = b7) : a1 - a2 + a3 - a4 - a5 - a6 + a7 = b1 - b2 + (b3 - b4 - b5 - b6 + b7) := by linarith
  apply c
  --> ⊢ ∑ x ∈ range 12, ∑ x_1 ∈ range 12, ∑ x_2 ∈ range 12, ∑ x_3 ∈ range 12, UU x x_1 x_2 x x_1 x_3 * (2 * Z.hγ (md x_2) (md x_3)) = ∑ x ∈ range 12, ∑ x_1 ∈ range 12, ∑ x_2 ∈ range 12, ∑ x_3 ∈ range 12, 2 * UU x_2 x_3 x x_2 x_3 x_1 * Z.hγ (md x) (md x_1)
  · (with_reducible_and_instances (apply pull3; apply sc'; intro _; apply pull3; apply sc'; intro _; apply sc'; intro _; apply sc'; intro _)); /-> i✝³ i✝² i✝¹ i✝ : ℕ  ⊢ UU i✝¹ i✝ i✝³ i✝¹ i✝ i✝² * (2 * Z.hγ (md i✝³) (md i✝²)) = 2 * UU i✝¹ i✝ i✝³ i✝¹ i✝ i✝² * Z.hγ (md i✝³) (md i✝²) -/ ring1
  --> ⊢ ∑ x ∈ range 12, ∑ x_1 ∈ range 12, ∑ x_2 ∈ range 12, ∑ x_3 ∈ range 12, UU x x_1 x_2 x_1 x x_3 * Z.hγ (md x_2) (md x_3) = ∑ x ∈ range 12, ∑ x_1 ∈ range 12, ∑ x_2 ∈ range 12, ∑ x_3 ∈ range 12, UU x_2 x_3 x x_3 x_2 x_1 * Z.hγ (md x) (md x_1)
  · (with_reducible_and_instances (apply pull3; apply sc'; intro _; apply pull3; apply sc'; intro _; apply sc'; intro _; apply sc'; intro _)); /-> i✝³ i✝² i✝¹ i✝ : ℕ  ⊢ UU i✝¹ i✝ i✝³ i✝ i✝¹ i✝² * Z.hγ (md i✝³) (md i✝²) = UU i✝¹ i✝ i✝³ i✝ i✝¹ i✝² * Z.hγ (md i✝³) (md i✝²) -/ ring1
  --> ⊢ ∑ x ∈ range 12, ∑ x_1 ∈ range 12, ∑ x_2 ∈ range 12, ∑ x_3 ∈ range 12, ∑ x_4 ∈ range 12, UU x x_1 x_2 x x_3 x_4 * (2 * Z.hΓ (md x_2) (md x_3) (md x_1) (md x_4)) = ∑ x ∈ range 12, ∑ x_1 ∈ range 12, ∑ x_2 ∈ range 12, ∑ x_3 ∈ range 12, ∑ x_4 ∈ range 12, 2 * UU x_4 x_2 x x_4 x_1 x_3 * Z.hΓ (md x) (md x_1) (md x_2) (md x_3)
  · (with_reducible_and_instances (apply pull3; apply sc'; intro _; apply pull3; apply sc'; intro _; apply pull2; apply sc'; intro _; apply pull2; apply sc'; intro _; apply sc'; intro _)); /-> i✝⁴ i✝³ i✝² i✝¹ i✝ : ℕ  ⊢ UU i✝ i✝² i✝⁴ i✝ i✝³ i✝¹ * (2 * Z.hΓ (md i✝⁴) (md i✝³) (md i✝²) (md i✝¹)) = 2 * UU i✝ i✝² i✝⁴ i✝ i✝³ i✝¹ * Z.hΓ (md i✝⁴) (md i✝³) (md i✝²) (md i✝¹) -/ ring1
  --> ⊢ ∑ x ∈ range 12, ∑ x_1 ∈ range 12, ∑ x_2 ∈ range 12, ∑ x_3 ∈ range 12, ∑ x_4 ∈ range 12, UU x x_1 x_2 x_1 x_3 x_4 * Z.hΓ (md x_2) (md x_3) (md x) (md x_4) = ∑ x ∈ range 12, ∑ x_1 ∈ range 12, ∑ x_2 ∈ range 12, ∑ x_3 ∈ range 12, ∑ x_4 ∈ range 12, UU x_2 x_4 x x_4 x_1 x_3 * Z.hΓ (md x) (md x_1) (md x_2) (md x_3)
  · (with_reducible_and_instances (apply pull3; apply sc'; intro _; apply pull3; apply sc'; intro _; apply sc'; intro _; apply pull2; apply sc'; intro _; apply sc'; intro _)); /-> i✝⁴ i✝³ i✝² i✝¹ i✝ : ℕ  ⊢ UU i✝² i✝ i✝⁴ i✝ i✝³ i✝¹ * Z.hΓ (md i✝⁴) (md i✝³) (md i✝²) (md i✝¹) = UU i✝² i✝ i✝⁴ i✝ i✝³ i✝¹ * Z.hΓ (md i✝⁴) (md i✝³) (md i✝²) (md i✝¹) -/ ring1
  --> ⊢ ∑ x ∈ range 12, ∑ x_1 ∈ range 12, ∑ x_2 ∈ range 12, ∑ x_3 ∈ range 12, ∑ x_4 ∈ range 12, UU x x_1 x_2 x_3 x_1 x_4 * Z.hΓ (md x_2) (md x_3) (md x_4) (md x) = ∑ x ∈ range 12, ∑ x_1 ∈ range 12, ∑ x_2 ∈ range 12, ∑ x_3 ∈ range 12, ∑ x_4 ∈ range 12, UU x_3 x_4 x x_1 x_4 x_2 * Z.hΓ (md x) (md x_1) (md x_2) (md x_3)
  · (with_reducible_and_instances (apply pull3; apply sc'; intro _; apply pull3; apply sc'; intro _; apply pull3; apply sc'; intro _; apply sc'; intro _; apply sc'; intro _)); /-> i✝⁴ i✝³ i✝² i✝¹ i✝ : ℕ  ⊢ UU i✝¹ i✝ i✝⁴ i✝³ i✝ i✝² * Z.hΓ (md i✝⁴) (md i✝³) (md i✝²) (md i✝¹) = UU i✝¹ i✝ i✝⁴ i✝³ i✝ i✝² * Z.hΓ (md i✝⁴) (md i✝³) (md i✝²) (md i✝¹) -/ ring1
  --> ⊢ ∑ x ∈ range 12, ∑ x_1 ∈ range 12, ∑ x_2 ∈ range 12, ∑ x_3 ∈ range 12, ∑ x_4 ∈ range 12, UU x x_1 x_2 x_3 x x_4 * Z.hΓ (md x_2) (md x_3) (md x_1) (md x_4) = ∑ x ∈ range 12, ∑ x_1 ∈ range 12, ∑ x_2 ∈ range 12, ∑ x_3 ∈ range 12, ∑ x_4 ∈ range 12, UU x_4 x_2 x x_1 x_4 x_3 * Z.hΓ (md x) (md x_1) (md x_2) (md x_3)
  · (with_reducible_and_instances (apply pull3; apply sc'; intro _; apply pull3; apply sc'; intro _; apply pull2; apply sc'; intro _; apply pull2; apply sc'; intro _; apply sc'; intro _)); /-> i✝⁴ i✝³ i✝² i✝¹ i✝ : ℕ  ⊢ UU i✝ i✝² i✝⁴ i✝³ i✝ i✝¹ * Z.hΓ (md i✝⁴) (md i✝³) (md i✝²) (md i✝¹) = UU i✝ i✝² i✝⁴ i✝³ i✝ i✝¹ * Z.hΓ (md i✝⁴) (md i✝³) (md i✝²) (md i✝¹) -/ ring1
  --> ⊢ ∑ x ∈ range 12, ∑ x_1 ∈ range 12, ∑ x_2 ∈ range 12, ∑ x_3 ∈ range 12, ∑ x_4 ∈ range 12, UU x x_1 x_2 x_3 x_4 x_2 * Z.hΓ (md x_3) (md x_4) (md x) (md x_1) = ∑ x ∈ range 12, ∑ x_1 ∈ range 12, ∑ x_2 ∈ range 12, ∑ x_3 ∈ range 12, ∑ x_4 ∈ range 12, UU x_2 x_3 x_4 x x_1 x_4 * Z.hΓ (md x) (md x_1) (md x_2) (md x_3)
  · (with_reducible_and_instances (apply pull4; apply sc'; intro _; apply pull4; apply sc'; intro _; apply sc'; intro _; apply sc'; intro _; apply sc'; intro _)); /-> i✝⁴ i✝³ i✝² i✝¹ i✝ : ℕ  ⊢ UU i✝² i✝¹ i✝ i✝⁴ i✝³ i✝ * Z.hΓ (md i✝⁴) (md i✝³) (md i✝²) (md i✝¹) = UU i✝² i✝¹ i✝ i✝⁴ i✝³ i✝ * Z.hΓ (md i✝⁴) (md i✝³) (md i✝²) (md i✝¹) -/ ring1
include F in
theorem tail_i : Σ h ≺ 4, Σ a ≺ nF, Σ b ≺ nF, GG h a b * Z.EX md (fQ Qf h a - fQ Qy h a) (fQ Qf h b - fQ Qy h b) =
    Σ j ≺ 12, Σ p ≺ nL, Σ l ≺ 12, Σ q ≺ nL, (X0 j p l q * Z.G0 (md j) (md p) (md l) (md q) + X1 j p l q * Z.GA (md j) (md p) (md l) (md q)) := by
  have d (h k) : Qf h k - Qy h k = Σ p ≺ nL, (if 12 ≤ p then pz k p else 0) • mh h p := by
    rw [Qf, Qy, add_sub_add_left_eq_sub, ← sum_sub_distrib, ← sum_lt F.2.2.2.2.1.2]
    --> ⊢ ∑ x ∈ range nM, (qz k x • mh h x - qy k x • mh h x) = ∑ i ∈ range nM, if i < nL then (if 12 ≤ i then pz k i else 0) • mh h i else 0
    refine sc' fun p => ?_
    --> p : ℕ
    --> ⊢ qz k p • mh h p - qy k p • mh h p = if p < nL then (if 12 ≤ p then pz k p else 0) • mh h p else 0
    rw [← sub_smul, qy, sub_sub_cancel]; /-> ⊢ (if p < nL ∧ 12 ≤ p then pz k p else 0) • mh h p = … -/ by_cases a : p < nL <;> simp [a]
  obtain ⟨f, hf⟩ : ∃ f : ℕ → ℕ → ℕ → ℕ → Fn, ∀ h a, fQ Qf h a - fQ Qy h a = f h a := ⟨_, fun _ _ => rfl⟩
  have e {h} (hh : h < 4) (k i j) : f h k i j = Σ n ≺ nL, (if h = ir3 i j n ∧ 12 ≤ n then Ut i j n k else 0) • md n := by
    rw [← hf, Pi.sub_apply, Pi.sub_apply, fQ, fQ, ← sum_sub_distrib]; simp only [← smul_sub, d, smul_sum, mh, smul_smul]
    --> ⊢ ∑ x ∈ range (cn k), ∑ x_1 ∈ range nL, (sg h (ir2 i j) (cm k x) * tt i j (cm k x) * ((if 12 ≤ x_1 then pz (pk (bar (cm k x))) x_1 else 0) * if x4 h (ir2 i j) = ir x_1 then 1 else 0)) • md x_1 = …
    refine pull2 (sc' fun n => ?_); rw [← sum_smul]; congr 1
    --> n : ℕ
    --> ⊢ ∑ i_1 ∈ range (cn k), sg h (ir2 i j) (cm k i_1) * tt i j (cm k i_1) * ((if 12 ≤ n then pz (pk (bar (cm k i_1))) n else 0) * if x4 h (ir2 i j) = ir n then 1 else 0) = if h = ir3 i j n ∧ 12 ≤ n then Ut i j n k else 0
    have : x4 h (ir2 i j) = ir n ↔ h = ir3 i j n := ⟨fun e => by rw [ir3, ← e, x4_cancel hh], fun e => by rw [e, ir3, x4_cancel (ir_lt _)]⟩
    simp only [this]; /-> ⊢ ∑ x ∈ range (cn k), sg h (ir2 i j) (cm k x) * tt i j (cm k x) * ((if 12 ≤ n then pz (pk (bar (cm k x))) n else 0) * if h = ir3 i j n then 1 else 0) = … -/ by_cases a : h = ir3 i j n <;> by_cases b : 12 ≤ n <;> simp [a, b, Ut]
  have g (B : Bil Fn) (i j k l) : Σ h ≺ 4, Σ a ≺ nF, Σ b ≺ nF, GG h a b * B (f h a i j) (f h b k l) = Σ p ≺ nL, Σ q ≺ nL, UW i j p k l q * B (md p) (md q) := by
    trans Σ p ≺ nL, Σ q ≺ nL, Σ h ≺ 4, Σ a ≺ nF, Σ b ≺ nF, GG h a b * (if h = ir3 i j p ∧ 12 ≤ p then Ut i j p a else 0) * (if h = ir3 k l q ∧ 12 ≤ q then Ut k l q b else 0) * B (md p) (md q)
    --> ⊢ … = ∑ p ∈ range nL, ∑ q ∈ range nL, ∑ h ∈ range 4, ∑ a ∈ range nF, ∑ b ∈ range nF, ((GG h a b * if h = ir3 i j p ∧ 12 ≤ p then Ut i j p a else 0) * if h = ir3 k l q ∧ 12 ≤ q then Ut k l q b else 0) * (B (md p)) (md q)
    · refine (pull3 (sc fun h hh => pull3 (sc' fun a => pull3 (sc' fun b => ?_)))).symm
      --> h : ℕ;  hh : h < 4;  a b : ℕ
      --> ⊢ ∑ a_1 ∈ range nL, ∑ b_1 ∈ range nL, ((GG h a b * if h = ir3 i j a_1 ∧ 12 ≤ a_1 then Ut i j a_1 a else 0) * if h = ir3 k l b_1 ∧ 12 ≤ b_1 then Ut k l b_1 b else 0) * (B (md a_1)) (md b_1) = …
      rw [e hh, e hh]; lin; /-> ⊢ … = GG h a b * ∑ x ∈ range nL, (if h = ir3 k l x ∧ 12 ≤ x then Ut k l x b else 0) * ∑ x_1 ∈ range nL, (if h = ir3 i j x_1 ∧ 12 ≤ x_1 then Ut i j x_1 a else 0) * (B (md x_1)) (md x) -/ sums
    --> ⊢ ∑ p ∈ range nL, ∑ q ∈ range nL, ∑ h ∈ range 4, ∑ a ∈ range nF, ∑ b ∈ range nF, ((GG h a b * if h = ir3 i j p ∧ 12 ≤ p then Ut i j p a else 0) * if h = ir3 k l q ∧ 12 ≤ q then Ut k l q b else 0) * (B (md p)) (md q) = …
    refine sc' fun p => sc' fun q => ?_
    --> p q : ℕ  ⊢ … = UW i j p k l q * (B (md p)) (md q)
    rw [pick (ir3_lt k l q) fun b _ h => by simp [h]]
    --> ⊢ ∑ a ∈ range nF, ∑ b ∈ range nF, ((GG (ir3 k l q) a b * if ir3 k l q = ir3 i j p ∧ 12 ≤ p then Ut i j p a else 0) * if ir3 k l q = ir3 k l q ∧ 12 ≤ q then Ut k l q b else 0) * (B (md p)) (md q) = UW i j p k l q * (B (md p)) (md q)
    by_cases a : 12 ≤ p; swap; /-> a : ¬12 ≤ p -/ simp [a, UW]
    --> a : 12 ≤ p
    by_cases b : 12 ≤ q; swap; /-> b : ¬12 ≤ q -/ simp [b, UW]
    --> b : 12 ≤ q
    simp only [UW, UU, a, b, and_true, if_true, eq_comm (a := ir3 k l q)]; split_ifs
    --> h✝ : ir3 i j p = ir3 k l q
    --> ⊢ ∑ x ∈ range nF, ∑ x_1 ∈ range nF, GG (ir3 k l q) x x_1 * Ut i j p x * Ut k l q x_1 * (B (md p)) (md q) = (∑ a ∈ range nF, Ut i j p a * GU k l q a) * (B (md p)) (md q)
    · unfold GU gu0; /-> ⊢ … = (∑ a ∈ range nF, Ut i j p a * ∑ l_1 ∈ range nF, GG (ir3 k l q) a l_1 * Ut k l q l_1) * (B (md p)) (md q) -/ sums
    --> h✝ : ¬ir3 i j p = ir3 k l q
    --> ⊢ ∑ x ∈ range nF, ∑ x_1 ∈ range nF, GG (ir3 k l q) x x_1 * 0 * Ut k l q x_1 * (B (md p)) (md q) = 0 * (B (md p)) (md q)
    · simp
  have g0 (u v i j k l) : Σ h ≺ 4, Σ a ≺ nF, Σ b ≺ nF, GG h a b * Z.G0 u (f h a i j) v (f h b k l) = Σ p ≺ nL, Σ q ≺ nL, UW i j p k l q * Z.G0 u (md p) v (md q) := by
    have := g (∑ a, ∑ b, (innerₗ Fock).compl₁₂ (Z.c a u ∘ₗ (Z.a a).flip Z.Ψ) (Z.c b v ∘ₗ (Z.a b).flip Z.Ψ)) i j k l
    --> this : ∑ h ∈ range 4, ∑ a ∈ range nF, ∑ b ∈ range nF, GG h a b * ((∑ a, ∑ b, (innerₗ Fock).compl₁₂ ((Z.c a) u ∘ₗ (Z.a a).flip Z.Ψ) ((Z.c b) v ∘ₗ (Z.a b).flip Z.Ψ)) (f h a i j)) (f h b k l) = ∑ p ∈ range nL, ∑ q ∈ range nL, UW i j p k l q * ((∑ a, ∑ b, (innerₗ Fock).compl₁₂ ((Z.c a) u ∘ₗ (Z.a a).flip Z.Ψ) ((Z.c b) v ∘ₗ (Z.a b).flip Z.Ψ)) (md p)) (md q)
    simp only [LinearMap.sum_apply] at this; /-> this : ∑ x ∈ range 4, ∑ x_1 ∈ range nF, ∑ x_2 ∈ range nF, GG x x_1 x_2 * ∑ x_3, ∑ d, (((innerₗ Fock).compl₁₂ ((Z.c x_3) u ∘ₗ (Z.a x_3).flip Z.Ψ) ((Z.c d) v ∘ₗ (Z.a d).flip Z.Ψ)) (f x x_1 i j)) (f x x_2 k l) = ∑ x ∈ range nL, ∑ x_1 ∈ range nL, UW i j x k l x_1 * ∑ x_2, ∑ d, (((innerₗ Fock).compl₁₂ ((Z.c x_2) u ∘ₗ (Z.a x_2).flip Z.Ψ) ((Z.c d) v ∘ₗ (Z.a d).flip Z.Ψ)) (md x)) (md x_1) -/ exact this
  have g1 (u v i j k l) : Σ h ≺ 4, Σ a ≺ nF, Σ b ≺ nF, GG h a b * Z.GA u (f h a i j) v (f h b k l) = Σ p ≺ nL, Σ q ≺ nL, UW i j p k l q * Z.GA u (md p) v (md q) := by
    have := g (∑ a, ∑ b, (innerₗ Fock).compl₁₂ (Z.c a u ∘ₗ (Z.a b).flip Z.Ψ) (Z.c a v ∘ₗ (Z.a b).flip Z.Ψ)) i j k l
    --> this : ∑ h ∈ range 4, ∑ a ∈ range nF, ∑ b ∈ range nF, GG h a b * ((∑ a, ∑ b, (innerₗ Fock).compl₁₂ ((Z.c a) u ∘ₗ (Z.a b).flip Z.Ψ) ((Z.c a) v ∘ₗ (Z.a b).flip Z.Ψ)) (f h a i j)) (f h b k l) = ∑ p ∈ range nL, ∑ q ∈ range nL, UW i j p k l q * ((∑ a, ∑ b, (innerₗ Fock).compl₁₂ ((Z.c a) u ∘ₗ (Z.a b).flip Z.Ψ) ((Z.c a) v ∘ₗ (Z.a b).flip Z.Ψ)) (md p)) (md q)
    simp only [LinearMap.sum_apply] at this; /-> this : ∑ x ∈ range 4, ∑ x_1 ∈ range nF, ∑ x_2 ∈ range nF, GG x x_1 x_2 * ∑ x_3, ∑ d, (((innerₗ Fock).compl₁₂ ((Z.c x_3) u ∘ₗ (Z.a d).flip Z.Ψ) ((Z.c x_3) v ∘ₗ (Z.a d).flip Z.Ψ)) (f x x_1 i j)) (f x x_2 k l) = ∑ x ∈ range nL, ∑ x_1 ∈ range nL, UW i j x k l x_1 * ∑ x_2, ∑ d, (((innerₗ Fock).compl₁₂ ((Z.c x_2) u ∘ₗ (Z.a d).flip Z.Ψ) ((Z.c x_2) v ∘ₗ (Z.a d).flip Z.Ψ)) (md x)) (md x_1) -/ exact this
  simp only [hf, St.EX_eq, X0, X1, sum_mul, ← sum_add_distrib, mul_sum]
  refine pull4 (pull5 (sc' fun i => (pull4 (sc' fun j => pull4 (pull2 (sc' fun l => ?_)).symm)).symm)).symm
  --> i j l : ℕ
  --> ⊢ ∑ a ∈ range nL, ∑ d ∈ range nL, ((2 * UW i j a i l d - UW i j a l i d - UW j i a i l d) * Z.G0 (md j) (md a) (md l) (md d) + UW j i a l i d * Z.GA (md j) (md a) (md l) (md d)) = ∑ a ∈ range 4, ∑ b ∈ range nF, ∑ c ∈ range nF, GG a b c * (2 * Z.G0 (md j) (f a b i j) (md l) (f a c i l) - Z.G0 (md j) (f a b i j) (md l) (f a c l i) - Z.G0 (md j) (f a b j i) (md l) (f a c i l) + Z.GA (md j) (f a b j i) (md l) (f a c l i))
  simp only [mul_add, mul_sub, sub_mul, sum_add_distrib, sum_sub_distrib, mul_left_comm _ (2 : ℝ), mul_assoc (2 : ℝ), ← mul_sum _ _ (2 : ℝ), g0, g1]
end S
end
end

-- Module Sdp
def Sdp.Facts : Prop :=
  (∀ «c» : ℕ, «c» < (3 : ℕ) → (Numerics.psd (Numerics.«nM») fun «p» «q» : ℕ => (Numerics.«oS» «c» «p» «q»))) ∧
  (∀ «x» : ℕ, «x» < ((2 : ℕ) * (Numerics.«nA»)) → ((Numerics.«pk» «x») < (Numerics.«na»))) ∧
  (∀ «h» : ℕ, «h» < (4 : ℕ) → (∀ «a» : ℕ, «a» < (Numerics.«pn» «h») → … (the rest restates the numerics in Lean)
section
noncomputable section
namespace S
open Finset Numerics QM TensorProduct
def S2 (f g : ℕ → ℕ → ℝ) : ℝ := Σ p ≺ nM, Σ q ≺ nM, f p q * g p q
def S4 (f g : ℕ → ℕ → ℕ → ℕ → ℝ) : ℝ := Σ p ≺ nM, Σ q ≺ nM, Σ r ≺ nM, Σ s ≺ nM, f p q r s * g p q r s
theorem SS_pos (c) (v : ℕ → ℕ → Fock) : 0 ≤ S4 (SS c) fun p q r s => ⟪v p q, v r s⟫ := by
  obtain ⟨b, hb⟩ : ∃ b : ℕ → ℕ → ℕ → ℕ → ℝ, ∀ p q r s, SS c p q r s = Σ H ≺ 4, Σ t ≺ gr c H, b H t p q * b H t r s := by
    refine ⟨fun H t p q => if H = ir2 p q then gS c p q * (gB c p q t - 2097152) else 0, fun p q r s => ?_⟩
    --> p q r s : ℕ
    --> ⊢ SS c p q r s = ∑ H ∈ range 4, ∑ t ∈ range (gr c H), (fun H t p q => if H = ir2 p q then gS c p q * (↑(gB c p q t) - 2097152) else 0) H t p q * (fun H t p q => if H = ir2 p q then gS c p q * (↑(gB c p q t) - 2097152) else 0) H t r s
    rw [pick (ir2_lt p q) fun b _ h => by simp [h]]; simp only [SS, gN, gT, if_true]; split_ifs with e
    --> e : ir2 p q = ir2 r s
    --> ⊢ gS c p q * gS c r s * (↑(∑ t ∈ range (gr c (ir2 p q)), (gB c p q t * gB c r s t + 4398046511104)) - ↑(2097152 * (∑ t ∈ range (gr c (ir2 p q)), gB c p q t + ∑ t ∈ range (gr c (ir2 r s)), gB c r s t))) = ∑ x ∈ range (gr c (ir2 p q)), gS c p q * (↑(gB c p q x) - 2097152) * (gS c r s * (↑(gB c r s x) - 2097152))
    · rw [e]; push_cast; simp only [← sum_add_distrib, mul_sum, ← sum_sub_distrib]; /-> ⊢ ∑ i ∈ range (gr c (ir2 r s)), gS c p q * gS c r s * (↑(gB c p q i) * ↑(gB c r s i) + 4398046511104 - 2097152 * (↑(gB c p q i) + ↑(gB c r s i))) = ∑ x ∈ range (gr c (ir2 r s)), … -/ sumperm
    --> e : ¬ir2 p q = ir2 r s  ⊢ 0 = ∑ x ∈ range (gr c (ir2 p q)), gS c p q * (↑(gB c p q x) - 2097152) * 0
    · simp
  refine (sum_nonneg fun H (_ : H ∈ range 4) => sum_nonneg fun t (_ : t ∈ range (gr c H)) => real_inner_self_nonneg (x := Σ p ≺ nM, Σ q ≺ nM, b H t p q • v p q)).trans_eq ?_
  --> ⊢ ∑ i ∈ range 4, ∑ i_1 ∈ range (gr c i), ⟪∑ p ∈ range nM, ∑ q ∈ range nM, b i i_1 p q • v p q, ∑ p ∈ range nM, ∑ q ∈ range nM, b i i_1 p q • v p q⟫ = …
  simp only [sum_inner]; simp only [S4, hb, sum_mul, inner_sum, real_inner_smul_left, real_inner_smul_right]
  --> ⊢ ∑ x ∈ range 4, ∑ x_1 ∈ range (gr c x), ∑ x_2 ∈ range nM, ∑ x_3 ∈ range nM, ∑ x_4 ∈ range nM, ∑ x_5 ∈ range nM, b x x_1 x_4 x_5 * (b x x_1 x_2 x_3 * ⟪v x_2 x_3, v x_4 x_5⟫) = ∑ x ∈ range nM, ∑ x_1 ∈ range nM, ∑ x_2 ∈ range nM, ∑ x_3 ∈ range nM, ∑ x_4 ∈ range 4, ∑ i ∈ range (gr c x_4), b x_4 i x x_1 * b x_4 i x_2 x_3 * ⟪v x x_1, v x_2 x_3⟫
  refine (pull5 (sc' fun H => pull5 (sc' fun t => ?_))).symm; /-> H t : ℕ  ⊢ ∑ a ∈ range nM, ∑ b_1 ∈ range nM, ∑ c ∈ range nM, ∑ d ∈ range nM, b H t a b_1 * b H t c d * ⟪v a b_1, v c d⟫ = ∑ x ∈ range nM, ∑ x_1 ∈ range nM, ∑ x_2 ∈ range nM, ∑ x_3 ∈ range nM, b H t x_2 x_3 * (b H t x x_1 * ⟪v x x_1, v x_2 x_3⟫) -/ sumperm
variable (Z : St) (E : Dict.Facts) (M : Mode.Facts) (P : Pair.Facts) (F : Sdp.Facts)
def g2 (p q : ℕ) : ℝ := Z.γ (md p) (md q)
def h2 (p q : ℕ) : ℝ := Z.hγ (md p) (md q)
def h4 (p q r s : ℕ) : ℝ := Z.hΓ (md p) (md q) (md r) (md s)
def XX (H s a : ℕ) : Fn2 := pwt H a • (mm (pu H a) (pv H a) + chi 1 s • mm (pv H a) (pu H a))
include F in
theorem sum_pairs {A} [AddCommMonoid A] [Module ℝ A] {H} (hH : H < 4) (f : ℕ → ℕ → A) :
    Σ p ≺ nM, Σ q ≺ nM, (if ir2 p q = H then 1 else 0 : ℝ) • f p q = Σ a ≺ pn H, pwt H a • (f (pu H a) (pv H a) + f (pv H a) (pu H a)) := by
  rw [sc fun p hp => sc fun q hq => by rw [← F.2.2.2.1 H hH p hp q hq, sum_smul]]
  --> ⊢ ∑ i ∈ range nM, ∑ i_1 ∈ range nM, ∑ i_2 ∈ range (pn H), ((if pu H i_2 = i ∧ pv H i_2 = i_1 then pwt H i_2 else 0) + if pv H i_2 = i ∧ pu H i_2 = i_1 then pwt H i_2 else 0) • f i i_1 = …
  refine pull3 (sc fun a ha => ?_)
  --> a : ℕ;  ha : a < pn H
  --> ⊢ ∑ a_1 ∈ range nM, ∑ b ∈ range nM, ((if pu H a = a_1 ∧ pv H a = b then pwt H a else 0) + if pv H a = a_1 ∧ pu H a = b then pwt H a else 0) • f a_1 b = …
  simp [add_smul, sum_add_distrib, ite_and, F.2.2.1 H hH a ha]
include E M F in
theorem ZZ_eq {H t} (hH : H < 4) (s) (ht : t < nA) : ZZ H s t = Σ a ≺ pn H, Numerics.NE H s a t • XX H s a := by
  have z0 (k) (hk : k < nA) : zz H (2 * k) = Σ p ≺ nM, Σ q ≺ nM, (if ir2 p q = H then 1 else 0 : ℝ) • ee k p q • mm p q := by
    have s1 (c a b : ℝ) (v : Fn2) : c • (a - b) • v = c • a • v - c • b • v := by module
    have s2 (f g : ℕ → Fn2) : Σ p ≺ nM, (f p - g p) = Σ p ≺ nM, f p - Σ p ≺ nM, g p := sum_sub_distrib ..
    simp only [zz, ee, s1, s2]; refine congrArg₂ _ ?_ ?_
    --> ⊢ PF H (2 * k) = ∑ p ∈ range nM, ∑ p_1 ∈ range nM, (if ir2 p p_1 = H then 1 else 0) • (sg (ir p) (ir2 p p_1) (2 * k) * Sm (pk (2 * k)) p * Sm (pk (bar (2 * k))) p_1) • mm p p_1
    · rw [PF, sc fun h hh => by rw [D_span E M hh (F.2.1 _ (by omega)), D_span E M (x4_lt _ _) (F.2.1 _ (bar_lt (by omega))), smul_tmul_smul]]
      --> ⊢ ∑ i ∈ range 4, (chi i (ps (2 * k)) * chi (x4 i H) (ps (bar (2 * k)))) • (∑ p ∈ range nM, (if i = ir p then Sm (pk (2 * k)) p else 0) • md p) ⊗ₜ[ℝ] ∑ p ∈ range nM, (if x4 i H = ir p then Sm (pk (bar (2 * k))) p else 0) • md p = …
      simp only [sum_tmul]; simp only [tmul_sum, smul_sum, smul_tmul_smul, smul_smul]
      --> ⊢ ∑ x ∈ range 4, ∑ x_1 ∈ range nM, ∑ x_2 ∈ range nM, (chi x (ps (2 * k)) * chi (x4 x H) (ps (bar (2 * k))) * ((if x = ir x_1 then Sm (pk (2 * k)) x_1 else 0) * if x4 x H = ir x_2 then Sm (pk (bar (2 * k))) x_2 else 0)) • md x_1 ⊗ₜ[ℝ] md x_2 = ∑ x ∈ range nM, ∑ x_1 ∈ range nM, ((if ir2 x x_1 = H then 1 else 0) * (sg (ir x) (ir2 x x_1) (2 * k) * Sm (pk (2 * k)) x * Sm (pk (bar (2 * k))) x_1)) • mm x x_1
      refine pull2 (sc' fun p => pull2 (sc' fun q => ?_))
      --> p q : ℕ
      --> ⊢ ∑ a ∈ range 4, (chi a (ps (2 * k)) * chi (x4 a H) (ps (bar (2 * k))) * ((if a = ir p then Sm (pk (2 * k)) p else 0) * if x4 a H = ir q then Sm (pk (bar (2 * k))) q else 0)) • md p ⊗ₜ[ℝ] md q = ((if ir2 p q = H then 1 else 0) * (sg (ir p) (ir2 p q) (2 * k) * Sm (pk (2 * k)) p * Sm (pk (bar (2 * k))) q)) • mm p q
      have : x4 (ir p) H = ir q ↔ ir2 p q = H := ⟨fun h => by rw [ir2, ← h, x4_cancel' hH], fun h => by rw [← h, ir2, x4_cancel' (ir_lt _)]⟩
      rw [pick (ir_lt p) fun b _ h => by simp [h], mm]; congr 1
      --> ⊢ chi (ir p) (ps (2 * k)) * chi (x4 (ir p) H) (ps (bar (2 * k))) * ((if ir p = ir p then Sm (pk (2 * k)) p else 0) * if x4 (ir p) H = ir q then Sm (pk (bar (2 * k))) q else 0) = (if ir2 p q = H then 1 else 0) * …
      simp only [this, if_true, sg]; split_ifs with e
      --> e : ir2 p q = H
      --> ⊢ … * (Sm (pk (2 * k)) p * Sm (pk (bar (2 * k))) q) = 1 * (chi (ir p) (ps (2 * k)) * chi (x4 (ir p) (ir2 p q)) (ps (bar (2 * k))) * Sm (pk (2 * k)) p * Sm (pk (bar (2 * k))) q)
      · rw [e]; /-> ⊢ … = 1 * (chi (ir p) (ps (2 * k)) * chi (x4 (ir p) H) (ps (bar (2 * k))) * Sm (pk (2 * k)) p * Sm (pk (bar (2 * k))) q) -/ ring
      --> e : ¬ir2 p q = H
      --> ⊢ … * (Sm (pk (2 * k)) p * 0) = 0 * (chi (ir p) (ps (2 * k)) * chi (x4 (ir p) (ir2 p q)) (ps (bar (2 * k))) * Sm (pk (2 * k)) p * Sm (pk (bar (2 * k))) q)
      · ring
    --> ⊢ ∑ y ∈ range (2 * nP), PhiR H (2 * k) y • TT H y = ∑ p ∈ range nM, ∑ p_1 ∈ range nM, (if ir2 p p_1 = H then 1 else 0) • (if p < 12 ∧ p_1 < 12 then BB k p p_1 else 0) • mm p p_1
    · trans Σ p ≺ nM, Σ q ≺ nM, if p < 12 then if q < 12 then (if ir2 p q = H then BB k p q else 0) • mm p q else 0 else (0 : Fn2)
      swap; /-> ⊢ (∑ p ∈ range nM, ∑ q ∈ range nM, if p < 12 then if q < 12 then (if ir2 p q = H then BB k p q else 0) • mm p q else 0 else 0) = … -/ exact sc' fun p => sc' fun q => by by_cases a : p < 12 <;> by_cases b : q < 12 <;> simp [a, b]
      --> ⊢ … = ∑ p ∈ range nM, ∑ q ∈ range nM, if p < 12 then if q < 12 then (if ir2 p q = H then BB k p q else 0) • mm p q else 0 else 0
      simp only [sum_ite_irrel, sum_const_zero, sum_lt M.1.1, TT, smul_sum, smul_smul]
      --> ⊢ ∑ y ∈ range (2 * nP), ∑ x ∈ range 12, ∑ x_1 ∈ range 12, (PhiR H (2 * k) y * if ir2 x x_1 = H then tt x x_1 y else 0) • mm x x_1 = ∑ i ∈ range 12, ∑ i_1 ∈ range 12, (if ir2 i i_1 = H then BB k i i_1 else 0) • mm i i_1
      refine pull2 (sc' fun p => pull2 (sc' fun q => ?_))
      --> p q : ℕ
      --> ⊢ ∑ a ∈ range (2 * nP), (PhiR H (2 * k) a * if ir2 p q = H then tt p q a else 0) • mm p q = (if ir2 p q = H then BB k p q else 0) • mm p q
      split_ifs with e <;> simp [BB, PhiA, e, sum_smul]
  have z1 (x) : zz H (bar x) = TensorProduct.comm ℝ _ _ (zz H x) := by
    rw [zz, zz, map_sub]; congr 1
    --> ⊢ PF H (bar x) = (TensorProduct.comm ℝ (Space → ℝ) (Space → ℝ)) (PF H x)
    · rw [PF, ← sum_x4 H, PF, map_sum]; /-> ⊢ ∑ h ∈ range 4, (chi (x4 h H) (ps (bar x)) • D (x4 h H) (pk (bar x))) ⊗ₜ[ℝ] (chi (x4 (x4 h H) H) (ps (bar (bar x))) • D (x4 (x4 h H) H) (pk (bar (bar x)))) = ∑ x_1 ∈ range 4, … ((chi x_1 (ps x) • D x_1 (pk x)) ⊗ₜ[ℝ] (chi (x4 x_1 H) (ps (bar x)) • D (x4 x_1 H) (pk (bar x)))) -/ exact sc fun h hh => by rw [x4_cancel hh, bar_bar, comm_tmul]
    --> ⊢ ∑ y ∈ range (2 * nP), PhiR H (bar x) y • TT H y = … (∑ y ∈ range (2 * nP), PhiR H x y • TT H y)
    · rw [← sum_bar]; simp only [PhiR_bar, TT_bar]; /-> ⊢ ∑ x_1 ∈ range (2 * nP), PhiR H x x_1 • ∑ i ∈ range 12, ∑ j ∈ range 12, (if ir2 i j = H then tt i j x_1 else 0) • mm j i = … -/ simp only [TT, map_sum, map_smul, mm, comm_tmul]
  --> z1 : ∀ (x : ℕ), zz H (bar x) = (TensorProduct.comm ℝ (Space → ℝ) (Space → ℝ)) (zz H x)
  rw [ZZ, sc (n := pn H) fun a ha => by rw [Numerics.NE, if_pos ha, sum_smul], sum_comm]
  --> ⊢ ∑ k ∈ range (t + 1), BN H s t k • (zz H (2 * k) + chi 1 s • zz H (2 * k + 1)) = ∑ y ∈ range (t + 1), ∑ x ∈ range (pn H), (BN H s t y * EE H s x y) • XX H s x
  refine sc fun k hk => ?_
  --> k : ℕ;  hk : k < t + 1  ⊢ … = ∑ x ∈ range (pn H), (BN H s t k * EE H s x k) • XX H s x
  simp only [mul_smul, ← smul_sum]; congr 1
  --> ⊢ zz H (2 * k) + chi 1 s • zz H (2 * k + 1) = ∑ x ∈ range (pn H), EE H s x k • XX H s x
  rw [← bar0, z1, z0 k (by omega), sum_pairs F hH (fun p q => ee k p q • mm p q), map_sum, smul_sum, ← sum_add_distrib]
  --> ⊢ ∑ x ∈ range (pn H), (pwt H x • (ee k (pu H x) (pv H x) • mm (pu H x) (pv H x) + ee k (pv H x) (pu H x) • mm (pv H x) (pu H x)) + chi 1 s • (TensorProduct.comm ℝ (Space → ℝ) (Space → ℝ)) (pwt H x • (ee k (pu H x) (pv H x) • mm (pu H x) (pv H x) + ee k (pv H x) (pu H x) • mm (pv H x) (pu H x)))) = …
  refine sc' fun a => ?_
  --> a : ℕ
  --> ⊢ pwt H a • (ee k (pu H a) (pv H a) • mm (pu H a) (pv H a) + ee k (pv H a) (pu H a) • mm (pv H a) (pu H a)) + chi 1 s • … (pwt H a • (ee k (pu H a) (pv H a) • mm (pu H a) (pv H a) + ee k (pv H a) (pu H a) • mm (pv H a) (pu H a))) = EE H s a k • XX H s a
  simp only [map_smul, map_add, mm, comm_tmul, XX, EE]
  --> ⊢ pwt H a • (ee k (pu H a) (pv H a) • md (pu H a) ⊗ₜ[ℝ] md (pv H a) + ee k (pv H a) (pu H a) • md (pv H a) ⊗ₜ[ℝ] md (pu H a)) + chi 1 s • pwt H a • (ee k (pu H a) (pv H a) • md (pv H a) ⊗ₜ[ℝ] md (pu H a) + ee k (pv H a) (pu H a) • md (pu H a) ⊗ₜ[ℝ] md (pv H a)) = (ee k (pu H a) (pv H a) + chi 1 s * ee k (pv H a) (pu H a)) • pwt H a • (md (pu H a) ⊗ₜ[ℝ] md (pv H a) + chi 1 s • md (pv H a) ⊗ₜ[ℝ] md (pu H a))
  rcases chi_pm 1 s with e | e <;> rw [e] <;> module
include E M F in
theorem sdp_P : 0 ≤ 4 * S4 W2 (G4 Z) + Σ H ≺ 4, Σ s ≺ 2, Σ t ≺ nA, Z.Γ (ZZ H s t) (ZZ H s t) := by
  have e : S4 W2 (G4 Z) = Σ H ≺ 4, Σ p ≺ nM, Σ q ≺ nM, (if ir2 p q = H then 1 else 0 : ℝ) • Σ r ≺ nM, Σ s ≺ nM, (if ir2 r s = H then 1 else 0 : ℝ) • (W2 p q r s * G4 Z p q r s) := by
    refine (pull2 (sc fun p hp => pull2 (sc fun q hq => ?_))).symm
    --> p : ℕ;  hp : p < nM;  q : ℕ;  hq : q < nM
    --> ⊢ ∑ a ∈ range 4, (if ir2 p q = a then 1 else 0) • ∑ r ∈ range nM, ∑ s ∈ range nM, (if ir2 r s = a then 1 else 0) • (W2 p q r s * G4 Z p q r s) = ∑ r ∈ range nM, ∑ s ∈ range nM, W2 p q r s * G4 Z p q r s
    rw [pick (ir2_lt p q) fun b _ h => by simp [h.symm], if_pos rfl, one_smul]
    --> ⊢ ∑ r ∈ range nM, ∑ s ∈ range nM, (if ir2 r s = ir2 p q then 1 else 0) • (W2 p q r s * G4 Z p q r s) = …
    refine sc fun r hr => sc fun s hs => ?_
    --> r : ℕ;  hr : r < nM;  s : ℕ;  hs : s < nM
    --> ⊢ (if ir2 r s = ir2 p q then 1 else 0) • (W2 p q r s * G4 Z p q r s) = W2 p q r s * G4 Z p q r s
    rcases F.2.2.2.2.1 p hp q hq r hr s hs with e | e <;> simp [e]
  rw [e, mul_sum, ← sum_add_distrib]; refine sum_nonneg fun H hH => ?_
  --> H : ℕ;  hH : H ∈ range 4
  --> ⊢ 0 ≤ 4 * ∑ p ∈ range nM, ∑ q ∈ range nM, (if ir2 p q = H then 1 else 0) • ∑ r ∈ range nM, ∑ s ∈ range nM, (if ir2 r s = H then 1 else 0) • (W2 p q r s * G4 Z p q r s) + …
  rw [mem_range] at hH
  --> hH : H < 4
  have pos {n A} (h : psd n A) (v : ℕ → Fn2) : 0 ≤ Σ a ≺ n, Σ b ≺ n, A a b * Z.Γ (v a) (v b) := by
    simp only [St.Γ, LinearMap.sum_apply, gramOf_apply]; simp only [Fin.sum_univ_two, mul_add, sum_add_distrib]
    --> ⊢ 0 ≤ ∑ x ∈ range n, ∑ x_1 ∈ range n, A x x_1 * ⟪(Z.P 0 0) (v x), (Z.P 0 0) (v x_1)⟫ + ∑ x ∈ range n, ∑ x_1 ∈ range n, A x x_1 * ⟪(Z.P 1 0) (v x), (Z.P 1 0) (v x_1)⟫ + (∑ x ∈ range n, ∑ x_1 ∈ range n, A x x_1 * ⟪(Z.P 0 1) (v x), (Z.P 0 1) (v x_1)⟫ + ∑ x ∈ range n, ∑ x_1 ∈ range n, A x x_1 * ⟪(Z.P 1 1) (v x), (Z.P 1 1) (v x_1)⟫)
    refine add_nonneg (add_nonneg ?_ ?_) (add_nonneg ?_ ?_) <;> exact Fock.sum_inner_nonneg h _
  refine (sum_nonneg fun s hs => pos (F.2.2.2.2.2.1 H hH s (mem_range.1 hs)) (XX H s)).trans_eq ?_
  --> ⊢ ∑ i ∈ range 2, ∑ a ∈ range (pn H), ∑ b ∈ range (pn H), (VB H i (max a b) (min a b) + Wb i (pu H a) (pv H a) (pu H b) (pv H b) + if a = b ∧ i = 1 ∧ pu H a = pv H a then 1 else 0) * (Z.Γ (XX H i a)) (XX H i b) = …
  have z (s a b : ℕ) : (if a = b ∧ s = 1 ∧ pu H a = pv H a then (1 : ℝ) else 0) * Z.Γ (XX H s a) (XX H s b) = 0 := by
    split_ifs with k
    --> k : a = b ∧ s = 1 ∧ pu H a = pv H a  ⊢ 1 * (Z.Γ (XX H s a)) (XX H s b) = 0
    · rw [XX.eq_1 H s a, k.2.2, k.2.1, show chi 1 1 = -1 by simp [chi]]; lin; /-> ⊢ 1 * (pwt H a * ((Z.Γ (mm (pv H a) (pv H a))) (XX H 1 b) + -1 * (Z.Γ (mm (pv H a) (pv H a))) (XX H 1 b))) = 0 -/ ring
    --> k : ¬(a = b ∧ s = 1 ∧ pu H a = pv H a)  ⊢ 0 * (Z.Γ (XX H s a)) (XX H s b) = 0
    · exact zero_mul _
  simp only [add_mul, z, add_zero, sum_add_distrib]; rw [add_comm]; congr 1
  --> ⊢ ∑ x ∈ range 2, ∑ x_1 ∈ range (pn H), ∑ x_2 ∈ range (pn H), Wb x (pu H x_1) (pv H x_1) (pu H x_2) (pv H x_2) * (Z.Γ (XX H x x_1)) (XX H x x_2) = …
  · rw [sum_pairs F hH]; simp only [fun p q => sum_pairs F hH fun r s => W2 p q r s * G4 Z p q r s]
    simp only [smul_eq_mul, ← sum_add_distrib, mul_sum]
    --> ⊢ … = ∑ x ∈ range (pn H), ∑ i ∈ range (pn H), 4 * (pwt H x * (pwt H i * (W2 (pu H x) (pv H x) (pu H i) (pv H i) * G4 Z (pu H x) (pv H x) (pu H i) (pv H i) + W2 (pu H x) (pv H x) (pv H i) (pu H i) * G4 Z (pu H x) (pv H x) (pv H i) (pu H i)) + pwt H i * (W2 (pv H x) (pu H x) (pu H i) (pv H i) * G4 Z (pv H x) (pu H x) (pu H i) (pv H i) + W2 (pv H x) (pu H x) (pv H i) (pu H i) * G4 Z (pv H x) (pu H x) (pv H i) (pu H i))))
    refine pull2 (sc' fun a => pull2 (sc' fun b => ?_))
    --> a b : ℕ  ⊢ (long)
    simp only [sum_range_succ, sum_range_zero, Wb, XX, chi_zero, show chi 1 1 = -1 by simp [chi]]; lin
    simp only [← G4.eq_1]; rw [G4_swap Z (pv H a) (pu H a) (pv H b), G4_swap Z (pv H a) (pu H a) (pu H b)]; ring
  --> ⊢ ∑ x ∈ range 2, ∑ x_1 ∈ range (pn H), ∑ x_2 ∈ range (pn H), VB H x (max x_1 x_2) (min x_1 x_2) * (Z.Γ (XX H x x_1)) (XX H x x_2) = …
  · refine sc' fun s => ?_
    --> s : ℕ
    --> ⊢ ∑ x ∈ range (pn H), ∑ x_1 ∈ range (pn H), VB H s (max x x_1) (min x x_1) * (Z.Γ (XX H s x)) (XX H s x_1) = …
    have v (a b) : VB H s (max a b) (min a b) = Σ t ≺ nA, Numerics.NE H s a t * Numerics.NE H s b t := lower (f := fun a b => Σ t ≺ nA, Numerics.NE H s a t * Numerics.NE H s b t) (sc' fun _ => mul_comm _ _)
    rw [sc (n := nA) fun t ht => by rw [ZZ_eq E M F hH s ht]]; simp only [v]; lin; /-> ⊢ ∑ x ∈ range (pn H), ∑ x_1 ∈ range (pn H), (∑ t ∈ range nA, NE H s x t * NE H s x_1 t) * (Z.Γ (XX H s x)) (XX H s x_1) = ∑ x ∈ range nA, ∑ x_1 ∈ range (pn H), NE H s x_1 x * ∑ x_2 ∈ range (pn H), NE H s x_2 x * (Z.Γ (XX H s x_2)) (XX H s x_1) -/ sums
theorem S4_congr {f g g' : ℕ → ℕ → ℕ → ℕ → ℝ} (h : ∀ p < nM, ∀ q < nM, ∀ r < nM, ∀ s < nM, g p q r s = g' p q r s) : S4 f g = S4 f g' :=
  sc fun p hp => sc fun q hq => sc fun r hr => sc fun s hs => by rw [h p hp q hq r hr s hs]
theorem S4_add {f g g' : ℕ → ℕ → ℕ → ℕ → ℝ} (h : 0 ≤ S4 f g) (k : 0 ≤ S4 f g') : 0 ≤ S4 f fun p q r s => g p q r s + g' p q r s := by
  simp only [S4, mul_add, sum_add_distrib]; /-> ⊢ 0 ≤ ∑ x ∈ range nM, ∑ x_1 ∈ range nM, ∑ x_2 ∈ range nM, ∑ x_3 ∈ range nM, f x x_1 x_2 x_3 * g x x_1 x_2 x_3 + ∑ x ∈ range nM, ∑ x_1 ∈ range nM, ∑ x_2 ∈ range nM, ∑ x_3 ∈ range nM, f x x_1 x_2 x_3 * g' x x_1 x_2 x_3 -/ exact add_nonneg h k
def g40 (p q r s : ℕ) : ℝ := Z.G0 (md p) (md q) (md r) (md s)
def g41 (p q r s : ℕ) : ℝ := 2 * Z.GA (md p) (md q) (md r) (md s) - g40 Z p q r s
include E M in
theorem sdp_G0 (A) : S4 A (g40 Z) = S2 (fun p q => Σ m ≺ nM, A m p m q) (g2 Z) + S4 (fun p q r s => A r p q s) (G4 Z) := by
  refine (S4_congr (g' := fun p q r s => (if p = r then 1 else 0) * g2 Z q s + G4 Z q r p s) fun p hp q _ r hr s _ => ?_).trans ?_
  --> p : ℕ;  hp : p < nM;  q : ℕ;  x✝¹ : q < nM;  r : ℕ;  hr : r < nM;  s : ℕ;  x✝ : s < nM
  --> ⊢ g40 Z p q r s = (if p = r then 1 else 0) * g2 Z q s + G4 Z q r p s
  · simp only [g2, G4, mm, St.γ_eq, St.Γ_eq, Fin.sum_univ_two, g40, St.G0]
    simp only [Z.icc, md_on E M p hp r hr, Z.aa _ _ (md p) (md s), inner_neg_right, if_true, one_ne_zero, zero_ne_one, if_false]; ring
  --> ⊢ (S4 A fun p q r s => (if p = r then 1 else 0) * g2 Z q s + G4 Z q r p s) = …
  · simp only [S4, S2, mul_add, sum_add_distrib]; dsum; /-> ⊢ ∑ x ∈ range nM, ∑ x_1 ∈ range nM, ∑ x_2 ∈ range nM, A x x_1 x x_2 * g2 Z x_1 x_2 + ∑ x ∈ range nM, ∑ x_1 ∈ range nM, ∑ x_2 ∈ range nM, ∑ x_3 ∈ range nM, A x x_1 x_2 x_3 * G4 Z x_1 x_2 x x_3 = ∑ x ∈ range nM, ∑ x_1 ∈ range nM, (∑ m ∈ range nM, A m x m x_1) * g2 Z x x_1 + ∑ x ∈ range nM, ∑ x_1 ∈ range nM, ∑ x_2 ∈ range nM, ∑ x_3 ∈ range nM, A x_2 x x_1 x_3 * G4 Z x x_1 x_2 x_3 -/ refine congrArg₂ _ ?_ ?_ <;> sums
include E M in
theorem sdp_G1 (A) : S4 A (g41 Z) = 3 * S2 (fun p q => Σ m ≺ nM, A m p m q) (g2 Z) - S4 (fun p q r s => A r p q s) (G4 Z) - 2 * S4 (fun p q r s => A s p q r) (G4 Z) := by
  refine (S4_congr (g' := fun p q r s => 3 * ((if p = r then 1 else 0) * g2 Z q s) - G4 Z q r p s - 2 * G4 Z q r s p) fun p hp q _ r hr s _ => ?_).trans ?_
  --> p : ℕ;  hp : p < nM;  q : ℕ;  x✝¹ : q < nM;  r : ℕ;  hr : r < nM;  s : ℕ;  x✝ : s < nM
  --> ⊢ g41 Z p q r s = 3 * ((if p = r then 1 else 0) * g2 Z q s) - G4 Z q r p s - 2 * G4 Z q r s p
  · simp only [g2, G4, mm, St.γ_eq, St.Γ_eq, Fin.sum_univ_two, g40, St.G0, g41, St.GA]
    simp only [Z.icc, md_on E M p hp r hr, Z.aa _ _ (md p) (md s), inner_neg_right, if_true, one_ne_zero, zero_ne_one, if_false]; ring
  --> ⊢ (S4 A fun p q r s => 3 * ((if p = r then 1 else 0) * g2 Z q s) - G4 Z q r p s - 2 * G4 Z q r s p) = …
  · simp only [S4, S2, mul_sub, sum_sub_distrib]; dsum; refine congrArg₂ _ (congrArg₂ _ ?_ ?_) ?_ <;> sums
theorem sdp_GG (h : nL ≤ nM) (h12 : 12 ≤ nM) : (1 + eta) * (1 + nu) * Σ j ≺ 12, Σ p ≺ nL, Σ l ≺ 12, Σ q ≺ nL, (X0 j p l q * Z.G0 (md j) (md p) (md l) (md q) + X1 j p l q * Z.GA (md j) (md p) (md l) (md q)) ≤ S4 (SX 0) (g40 Z) + S4 (SX 1) (g41 Z) := by
  have a : 0 ≤ S4 (SS 0) (g40 Z) := (SS_pos 0 fun p q => ∑ s, Z.c s (md p) (Z.a s (md q) Z.Ψ)).trans_eq (S4_congr fun p _ q _ r _ s _ => by
    --> p : ℕ;  x✝³ : p < nM;  q : ℕ;  x✝² : q < nM;  r : ℕ;  x✝¹ : r < nM;  s : ℕ;  x✝ : s < nM
    --> ⊢ ⟪∑ s, ((Z.c s) (md p)) (((Z.a s) (md q)) Z.Ψ), ∑ s_1, ((Z.c s_1) (md r)) (((Z.a s_1) (md s)) Z.Ψ)⟫ = g40 Z p q r s
    simp only [g40, St.G0, Fin.sum_univ_two]; inn; ring)
  have k (s t) := SS_pos 1 fun p q => Z.c s (md p) (Z.a t (md q) Z.Ψ)
  --> k : ∀ (s t : Fin 2), 0 ≤ S4 (SS 1) fun p q r s_1 => ⟪((Z.c s) (md p)) (((Z.a t) (md q)) Z.Ψ), ((Z.c s) (md r)) (((Z.a t) (md s_1)) Z.Ψ)⟫
  have k2 := S4_add (k 0 1) (k 1 0)
  --> k2 : 0 ≤ S4 (SS 1) fun p q r s => ⟪((Z.c 0) (md p)) (((Z.a 1) (md q)) Z.Ψ), ((Z.c 0) (md r)) (((Z.a 1) (md s)) Z.Ψ)⟫ + ⟪((Z.c 1) (md p)) (((Z.a 0) (md q)) Z.Ψ), ((Z.c 1) (md r)) (((Z.a 0) (md s)) Z.Ψ)⟫
  have b : 0 ≤ S4 (SS 1) (g41 Z) := (S4_add (S4_add k2 k2) (SS_pos 1 fun p q => Z.c 0 (md p) (Z.a 0 (md q) Z.Ψ) - Z.c 1 (md p) (Z.a 1 (md q) Z.Ψ))).trans_eq (S4_congr fun p _ q _ r _ s _ => by
    --> p : ℕ;  x✝³ : p < nM;  q : ℕ;  x✝² : q < nM;  r : ℕ;  x✝¹ : r < nM;  s : ℕ;  x✝ : s < nM  ⊢ (long)
    simp only [g40, St.G0, g41, St.GA, Fin.sum_univ_two]; inn; ring)
  refine (le_add_of_nonneg_left (add_nonneg a b)).trans_eq ?_
  --> ⊢ S4 (SS 0) (g40 Z) + S4 (SS 1) (g41 Z) + … = …
  have e (c g) : S4 (SX c) g = S4 (SS c) g + S4 (XG c) g := by simp only [S4, SX, add_mul, sum_add_distrib]
  rw [e, e, add_add_add_comm]; refine congrArg _ ?_
  --> ⊢ … = S4 (XG 0) (g40 Z) + S4 (XG 1) (g41 Z)
  simp only [S4, XG, if_true, one_ne_zero, if_false, ite_and, ite_mul, zero_mul, sum_ite_irrel, sum_const_zero, sum_lt h, sum_lt h12]
  --> ⊢ … = ∑ i ∈ range 12, ∑ i_1 ∈ range nL, ∑ i_2 ∈ range 12, ∑ i_3 ∈ range nL, (1 + eta) * (1 + nu) * (X0 i i_1 i_2 i_3 + X1 i i_1 i_2 i_3 / 2) * g40 Z i i_1 i_2 i_3 + ∑ i ∈ range 12, ∑ i_1 ∈ range nL, ∑ i_2 ∈ range 12, ∑ i_3 ∈ range nL, (1 + eta) * (1 + nu) * (0 + X1 i i_1 i_2 i_3 / 2) * g41 Z i i_1 i_2 i_3
  simp only [← sum_add_distrib, g41, g40]; /-> ⊢ … = ∑ x ∈ range 12, ∑ x_1 ∈ range nL, ∑ x_2 ∈ range 12, ∑ x_3 ∈ range nL, ((1 + eta) * (1 + nu) * (X0 x x_1 x_2 x_3 + X1 x x_1 x_2 x_3 / 2) * Z.G0 (md x) (md x_1) (md x_2) (md x_3) + (1 + eta) * (1 + nu) * (0 + X1 x x_1 x_2 x_3 / 2) * (2 * Z.GA (md x) (md x_1) (md x_2) (md x_3) - Z.G0 (md x) (md x_1) (md x_2) (md x_3))) -/ sums
include E M in
theorem outside {A} (hA : psd nM A) (c : ℝ) (L : Fin 2 → Fn →ₗ[ℝ] Fock →ₗ[ℝ] Fock)
    (h : ∀ s f, ∑ t, Σ p ≺ nM, ⟪Z.a t (md p) (L s f Z.Ψ), Z.a t (md p) (L s f Z.Ψ)⟫ ≤ c * ⟪L s f Z.Ψ, L s f Z.Ψ⟫) (hs : ∀ p q, A p q = A q p) :
    0 ≤ S2 A fun p q => ∑ s, (c * ⟪L s (md p) Z.Ψ, L s (md q) Z.Ψ⟫ - ∑ t, Σ m ≺ nM, ⟪Z.a t (md m) (L s (md p) Z.Ψ), Z.a t (md m) (L s (md q) Z.Ψ)⟫) := by
  have := psd_bil hA hs (∑ s, (c • gramOf ((L s).flip Z.Ψ) - ∑ t, Σ m ≺ nM, gramOf (Z.a t (md m) ∘ₗ (L s).flip Z.Ψ))) (fun f => by
    --> f : Space → ℝ
    --> ⊢ 0 ≤ ((∑ s, (c • gramOf ((L s).flip Z.Ψ) - ∑ t, ∑ m ∈ range nM, gramOf ((Z.a t) (md m) ∘ₗ (L s).flip Z.Ψ))) f) f
    lin; exact sum_nonneg fun s _ => sub_nonneg.2 (h s f)) md
  --> this : 0 ≤ ∑ i ∈ range nM, ∑ j ∈ range nM, A i j * ((∑ s, (c • gramOf ((L s).flip Z.Ψ) - ∑ t, ∑ m ∈ range nM, gramOf ((Z.a t) (md m) ∘ₗ (L s).flip Z.Ψ))) (md i)) (md j)
  lin at this; /-> this : 0 ≤ ∑ x ∈ range nM, ∑ x_1 ∈ range nM, A x x_1 * ∑ x_2, (c * ((gramOf ((L x_2).flip Z.Ψ)) (md x)) (md x_1) - ∑ x_3, ∑ d ∈ range nM, ((gramOf ((Z.a x_3) (md d) ∘ₗ (L x_2).flip Z.Ψ)) (md x)) (md x_1)) -/ exact this
theorem oS_comm (c p q) : oS c p q = oS c q p := by simp only [oS, max_comm, min_comm]
theorem S4_delta (A : ℕ → ℕ → ℝ) (g) : S4 (fun p q r s => if q = s then A p r else 0) g = S2 A fun p r => Σ m ≺ nM, g p m r m := by
  unfold S4 S2; dsum; /-> ⊢ ∑ x ∈ range nM, ∑ x_1 ∈ range nM, ∑ x_2 ∈ range nM, A x x_2 * g x x_1 x_2 x_1 = ∑ x ∈ range nM, ∑ x_1 ∈ range nM, A x x_1 * ∑ m ∈ range nM, g x m x_1 m -/ sums
include E M F in
theorem sdp_n0 : 0 ≤ 23 * S2 (oS 0) (g2 Z) - S4 (fun p q r s => if q = s then oS 0 p r else 0) (G4 Z) := by
  refine (outside Z E M (F.1 0 (by simp)) 23 Z.a (fun s f => (Z.cnt _ _ (md_on E M) s f).1) (oS_comm 0)).trans_eq ?_
  --> ⊢ (S2 (fun p q => oS 0 p q) fun p q => ∑ s, (23 * ⟪((Z.a s) (md p)) Z.Ψ, ((Z.a s) (md q)) Z.Ψ⟫ - ∑ t, ∑ m ∈ range nM, ⟪((Z.a t) (md m)) (((Z.a s) (md p)) Z.Ψ), ((Z.a t) (md m)) (((Z.a s) (md q)) Z.Ψ)⟫)) = …
  rw [S4_delta]; simp only [S2, mul_sum _ _ (23 : ℝ), ← sum_sub_distrib]; refine sc' fun p => sc' fun q => ?_
  --> p q : ℕ  ⊢ oS 0 p q * … = 23 * (oS 0 p q * g2 Z p q) - oS 0 p q * ∑ m ∈ range nM, G4 Z p m q m
  simp only [g2, G4, mm, St.γ_eq, St.Γ_eq, Fin.sum_univ_two, sum_add_distrib]; ring
include E M F in
theorem sdp_n1 : 0 ≤ (25 - 2 * (nM : ℝ)) * S2 (oS 1) (h2 Z) + S4 (fun p q r s => if q = s then oS 1 p r else 0) (h4 Z) := by
  refine (outside Z E M (F.1 1 (by simp)) 25 Z.c (fun s f => (Z.cnt _ _ (md_on E M) s f).2) (oS_comm 1)).trans_eq ?_
  --> ⊢ (S2 (fun p q => oS 1 p q) fun p q => ∑ s, (25 * ⟪((Z.c s) (md p)) Z.Ψ, ((Z.c s) (md q)) Z.Ψ⟫ - ∑ t, ∑ m ∈ range nM, ⟪((Z.a t) (md m)) (((Z.c s) (md p)) Z.Ψ), ((Z.a t) (md m)) (((Z.c s) (md q)) Z.Ψ)⟫)) = …
  rw [S4_delta]; simp only [S2, mul_sum _ _ (25 - 2 * (nM : ℝ)), ← sum_add_distrib]; refine sc' fun p => sc' fun q => ?_
  --> p q : ℕ
  --> ⊢ oS 1 p q * … = (25 - 2 * ↑nM) * (oS 1 p q * h2 Z p q) + oS 1 p q * ∑ m ∈ range nM, h4 Z p m q m
  have e (t u v) : Σ m ≺ nM, ⟪Z.a t (md m) u, Z.a t (md m) v⟫ = nM * ⟪u, v⟫ - Σ m ≺ nM, ⟪Z.c t (md m) u, Z.c t (md m) v⟫ := by
    rw [sc fun m hm => by rw [Z.iaa, md_on E M m hm m hm]]; /-> ⊢ ∑ i ∈ range nM, ((if t = t then if i = i then 1 else 0 else 0) * ⟪u, v⟫ - ⟪((Z.c t) (md i)) u, ((Z.c t) (md i)) v⟫) = … -/ simp
  simp only [e, h2, h4, St.hγ, St.hΓ, Fin.sum_univ_two, sum_add_distrib]; ring
include E M in
theorem hole1 (A) : S2 A (h2 Z) = 2 * Σ p ≺ nM, A p p - S2 A (g2 Z) := by
  have e (p) (hp : p < nM) (q) (hq : q < nM) : h2 Z p q = 2 * (if p = q then 1 else 0) - g2 Z p q := by
    rw [g2, Z.γ_comm]; simp only [h2, St.hγ, St.γ_eq, Z.icc, Z.normal, md_on E M p hp q hq, Fin.sum_univ_two, if_true]; /-> ⊢ (if p = q then 1 else 0) * 1 - ⟪((Z.a 0) (md q)) Z.Ψ, ((Z.a 0) (md p)) Z.Ψ⟫ + ((if p = q then 1 else 0) * 1 - ⟪((Z.a 1) (md q)) Z.Ψ, ((Z.a 1) (md p)) Z.Ψ⟫) = (2 * if p = q then 1 else 0) - (⟪((Z.a 0) (md q)) Z.Ψ, ((Z.a 0) (md p)) Z.Ψ⟫ + ⟪((Z.a 1) (md q)) Z.Ψ, ((Z.a 1) (md p)) Z.Ψ⟫) -/ ring
  unfold S2; rw [sc fun p hp => sc fun q hq => by rw [e p hp q hq]]
  --> ⊢ ∑ i ∈ range nM, ∑ i_1 ∈ range nM, A i i_1 * ((2 * if i = i_1 then 1 else 0) - g2 Z i i_1) = 2 * ∑ p ∈ range nM, A p p - ∑ p ∈ range nM, ∑ q ∈ range nM, A p q * g2 Z p q
  simp only [mul_sub, sum_sub_distrib]; dsum; congr 1; /-> ⊢ ∑ x ∈ range nM, A x x * 2 = 2 * ∑ p ∈ range nM, A p p -/ sums
include E M in
theorem hole2 (A) : S4 A (h4 Z) = S4 A (G4 Z) + Σ p ≺ nM, Σ q ≺ nM, (4 * A p q p q - 2 * A p q q p) - S2 (fun p q => Σ m ≺ nM, (2 * A m p m q + 2 * A p m q m - A m p q m - A p m m q)) (g2 Z) := by
  have e (p q r s) : Z.hΓ p q r s = Z.Γ (p ⊗ₜ q) (r ⊗ₜ s) + (4 * (ip p r * ip q s) - 2 * (ip p s * ip q r)) - (2 * (ip p r * Z.γ q s) + 2 * (ip q s * Z.γ p r) - ip p s * Z.γ q r - ip q r * Z.γ p s) := by
    rw [Z.Γ_comm, Z.Γ_swap, Z.γ_comm q, Z.γ_comm q, Z.γ_comm p, Z.γ_comm p]
    --> ⊢ Z.hΓ p q r s = (Z.Γ (s ⊗ₜ[ℝ] r)) (q ⊗ₜ[ℝ] p) + … - (2 * ((ip p) r * (Z.γ s) q) + 2 * ((ip q) s * (Z.γ r) p) - (ip p) s * (Z.γ r) q - (ip q) r * (Z.γ s) p)
    simp only [St.hΓ, St.Γ_eq, St.γ_eq, Z.icc, Z.ac]; inn
    simp only [Z.icc]; simp only [Z.adj, ← Z.adj', Z.normal]
    have t (a b f g) : ⟪Z.a a f Z.Ψ, Z.a b g Z.Ψ⟫ = ⟪Z.a b g Z.Ψ, Z.a a f Z.Ψ⟫ := real_inner_comm _ _
    simp only [Fin.sum_univ_two, if_true, one_ne_zero, zero_ne_one, if_false, ip_comm s p]; ring
  have o := md_on E M
  --> o : ON nM md
  unfold S4; rw [sc fun p hp => sc fun q hq => sc fun r hr => sc fun s hs => by rw [h4, e, o p hp r hr, o q hq s hs, o p hp s hs, o q hq r hr]]
  simp only [S2, sum_mul, g2, G4, mm]; simp only [mul_add, mul_sub, add_mul, sub_mul, sum_add_distrib, sum_sub_distrib]; dsum
  have c {a1 a2 a3 a4 a5 a6 a7 b1 b2 b3 b4 b5 b6 b7 : ℝ} (_ : a1 = b1) (_ : a2 = b2) (_ : a3 = b3) (_ : a4 = b4) (_ : a5 = b5) (_ : a6 = b6) (_ : a7 = b7) : a1 + (a2 - a3) - (a4 + a5 - a6 - a7) = b1 + (b2 - b3) - (b4 + b5 - b6 - b7) := by linarith
  apply c <;> sumperm
include E M F in
theorem sdp (hL : nL ≤ nM) : Esdp ≤ Σ p ≺ nM, Σ q ≺ nM, Σ i ≺ 12, Σ j ≺ 12, II p q i j * G4 Z p q i j - Σ i ≺ 12, Σ j ≺ 12, Σ k ≺ 12, Σ l ≺ 12, Gram i j k l * G4 Z i j k l
    - (1 + 1 / eta) * (Σ n ≺ 12, Σ p ≺ 12, H1 n p * Z.hγ (md n) (md p) + Σ a ≺ 12, Σ b ≺ 12, Σ c ≺ 12, Σ d ≺ 12, H2 a b c d * Z.hΓ (md a) (md b) (md c) (md d))
    + 1 / 4 * Σ H ≺ 4, Σ s ≺ 2, Σ t ≺ nA, Z.Γ (ZZ H s t) (ZZ H s t) - S2 Y1 (g2 Z)
    - (1 + eta) * (1 + nu) * Σ j ≺ 12, Σ p ≺ nL, Σ l ≺ 12, Σ q ≺ nL, (X0 j p l q * Z.G0 (md j) (md p) (md l) (md q) + X1 j p l q * Z.GA (md j) (md p) (md l) (md q)) := by
  have a1 := sdp_P Z E M F; have a2 := sdp_G0 Z E M (SX 0); have a0 := sdp_GG Z hL M.1.1; have a3 := sdp_G1 Z E M (SX 1); have a4 := sdp_n0 Z E M F; have a5 := sdp_n1 Z E M F
  --> a1 : 0 ≤ 4 * S4 W2 (G4 Z) + ∑ H ∈ range 4, ∑ s ∈ range 2, ∑ t ∈ range nA, (Z.Γ (ZZ H s t)) (ZZ H s t)
  --> a2 : S4 (SX 0) (g40 Z) = S2 (fun p q => ∑ m ∈ range nM, SX 0 m p m q) (g2 Z) + S4 (fun p q r s => SX 0 r p q s) (G4 Z)
  --> a0 : (1 + eta) * (1 + nu) * ∑ j ∈ range 12, ∑ p ∈ range nL, ∑ l ∈ range 12, ∑ q ∈ range nL, (X0 j p l q * Z.G0 (md j) (md p) (md l) (md q) + X1 j p l q * Z.GA (md j) (md p) (md l) (md q)) ≤ S4 (SX 0) (g40 Z) + S4 (SX 1) (g41 Z)
  --> a3 : S4 (SX 1) (g41 Z) = 3 * S2 (fun p q => ∑ m ∈ range nM, SX 1 m p m q) (g2 Z) - S4 (fun p q r s => SX 1 r p q s) (G4 Z) - 2 * S4 (fun p q r s => SX 1 s p q r) (G4 Z)
  --> a4 : 0 ≤ 23 * S2 (oS 0) (g2 Z) - S4 (fun p q r s => if q = s then oS 0 p r else 0) (G4 Z)
  --> a5 : 0 ≤ (25 - 2 * ↑nM) * S2 (oS 1) (h2 Z) + S4 (fun p q r s => if q = s then oS 1 p r else 0) (h4 Z)
  have a6 := hole1 Z E M h1a; have a7 := hole2 Z E M HT
  --> a6 : S2 h1a (h2 Z) = 2 * ∑ p ∈ range nM, h1a p p - S2 h1a (g2 Z)
  --> a7 : S4 HT (h4 Z) = S4 HT (G4 Z) + ∑ p ∈ range nM, ∑ q ∈ range nM, (4 * HT p q p q - 2 * HT p q q p) - S2 (fun p q => ∑ m ∈ range nM, (2 * HT m p m q + 2 * HT p m q m - HT m p q m - HT p m m q)) (g2 Z)
  have b1 : S4 W2 (G4 Z) = Σ p ≺ nM, Σ q ≺ nM, Σ i ≺ 12, Σ j ≺ 12, II p q i j * G4 Z p q i j - Σ i ≺ 12, Σ j ≺ 12, Σ k ≺ 12, Σ l ≺ 12, Gram i j k l * G4 Z i j k l - S4 HT (G4 Z)
      - S4 (fun p q r s => SX 0 r p q s) (G4 Z) + S4 (fun p q r s => SX 1 r p q s) (G4 Z) + 2 * S4 (fun p q r s => SX 1 s p q r) (G4 Z) + S4 (fun p q r s => if q = s then oS 0 p r else 0) (G4 Z) := by
    simp only [S4, W2, add_mul, sub_mul, sum_add_distrib, sum_sub_distrib, ite_and, ite_mul, zero_mul, sum_ite_irrel, sum_const_zero, sum_lt M.1.1, mul_sum, mul_assoc]
  have b2 : S4 HT (h4 Z) = S4 (SS 2) (h4 Z) + S4 (fun p q r s => if q = s then oS 1 p r else 0) (h4 Z) + (1 + 1 / eta) * Σ a ≺ 12, Σ b ≺ 12, Σ c ≺ 12, Σ d ≺ 12, H2 a b c d * Z.hΓ (md a) (md b) (md c) (md d) := by
    simp only [S4, HT, h4]; generalize 1 + 1 / eta = c
    --> c : ℝ  ⊢ (long)
    simp only [add_mul, sum_add_distrib, ite_and, ite_mul, zero_mul, sum_ite_irrel, sum_const_zero, sum_lt M.1.1, mul_sum, mul_assoc]
  have b3 : S2 h1a (h2 Z) = (1 + 1 / eta) * Σ n ≺ 12, Σ p ≺ 12, H1 n p * Z.hγ (md n) (md p) + (25 - 2 * (nM : ℝ)) * S2 (oS 1) (h2 Z) + S2 (oS 2) (h2 Z) := by
    simp only [S2, h1a, h2]; generalize 1 + 1 / eta = c, 25 - 2 * (nM : ℝ) = d
    --> c d : ℝ
    --> ⊢ ∑ p ∈ range nM, ∑ q ∈ range nM, ((if p < 12 ∧ q < 12 then c * H1 p q else 0) + d * oS 1 p q + oS 2 p q) * Z.hγ (md p) (md q) = c * … + d * ∑ p ∈ range nM, ∑ q ∈ range nM, oS 1 p q * Z.hγ (md p) (md q) + ∑ p ∈ range nM, ∑ q ∈ range nM, oS 2 p q * Z.hγ (md p) (md q)
    simp only [add_mul, sum_add_distrib, ite_and, ite_mul, zero_mul, sum_ite_irrel, sum_const_zero, sum_lt M.1.1, mul_sum, mul_assoc]
  have b4 : S2 Y1 (g2 Z) = S2 h1a (g2 Z) - 23 * S2 (oS 0) (g2 Z) + S2 (fun p q => Σ m ≺ nM, (2 * HT m p m q + 2 * HT p m q m - HT m p q m - HT p m m q)) (g2 Z)
      - S2 (fun p q => Σ m ≺ nM, SX 0 m p m q) (g2 Z) - 3 * S2 (fun p q => Σ m ≺ nM, SX 1 m p m q) (g2 Z) := by
    simp only [S2, Y1, add_mul, sub_mul, sum_add_distrib, sum_sub_distrib, mul_assoc, ← mul_sum]
  have b5 : 0 ≤ S4 (SS 2) (h4 Z) := by
    have k (s t) := SS_pos 2 fun p q => Z.c t (md q) (Z.c s (md p) Z.Ψ)
    --> k : ∀ (s t : Fin 2), 0 ≤ S4 (SS 2) fun p q r s_1 => ⟪((Z.c t) (md q)) (((Z.c s) (md p)) Z.Ψ), ((Z.c t) (md s_1)) (((Z.c s) (md r)) Z.Ψ)⟫
    unfold h4 St.hΓ; simp only [Fin.sum_univ_two]
    --> ⊢ 0 ≤ S4 (SS 2) fun p q r s => ⟪((Z.c 0) (md q)) (((Z.c 0) (md p)) Z.Ψ), ((Z.c 0) (md s)) (((Z.c 0) (md r)) Z.Ψ)⟫ + ⟪((Z.c 1) (md q)) (((Z.c 0) (md p)) Z.Ψ), ((Z.c 1) (md s)) (((Z.c 0) (md r)) Z.Ψ)⟫ + (⟪((Z.c 0) (md q)) (((Z.c 1) (md p)) Z.Ψ), ((Z.c 0) (md s)) (((Z.c 1) (md r)) Z.Ψ)⟫ + ⟪((Z.c 1) (md q)) (((Z.c 1) (md p)) Z.Ψ), ((Z.c 1) (md s)) (((Z.c 1) (md r)) Z.Ψ)⟫)
    exact S4_add (S4_add (k 0 0) (k 0 1)) (S4_add (k 1 0) (k 1 1))
  have b6 : 0 ≤ S2 (oS 2) (h2 Z) := St.gram2 (F.1 2 (by simp)) fun p s => Z.c s (md p) Z.Ψ
  rw [Esdp]; /-> ⊢ -2 * ∑ p ∈ range nM, h1a p p - ∑ p ∈ range nM, ∑ q ∈ range nM, (4 * HT p q p q - 2 * HT p q q p) ≤ … -/ linarith
end S
end
end

-- Module Cell
def Cell.Facts : Prop :=
  (((0 : ℝ) < (Numerics.«kap»)) ∧ (((0 : ℝ) < (Numerics.«dlt»)) ∧ (∀ «i» : ℕ, «i» < (Numerics.«nX») → (((Numerics.«bk» «i») < (Numerics.«nD»)) ∧ ((0 : ℝ) ≤ (Numerics.«bc» «i»)))))) ∧
  (∀ «i» : ℕ, «i» < (3456 : ℕ) → (∀ «w» : ℕ, «w» < (2 : ℕ) → ((Numerics.«octree» «w» (32 : … (the rest restates the numerics in Lean)
section
noncomputable section
namespace S
open Finset Numerics QM Real
def TS (w : ℕ) (r : Space) : ℝ := (if w = 0 then kap else -dlt) + Σ j ≺ tn w, tc w j * gs (ta j) (tx j) (ty j) (tz j) r
theorem bend_conc (c m s t a b : ℝ) (ha : 0 ≤ a) (hb : 0 ≤ b) (h : a + b = 1) : a * bend c m s + b * bend c m t ≤ bend c m (a * s + b * t) := by
  unfold bend; split_ifs with k
  --> k : c < 0  ⊢ a * (c * rexp s) + b * (c * rexp t) ≤ c * rexp (a * s + b * t)
  · have := convexOn_exp.2 (Set.mem_univ s) (Set.mem_univ t) ha hb h
    --> this : rexp (a • s + b • t) ≤ a • rexp s + b • rexp t
    simp only [smul_eq_mul] at this; /-> this : rexp (a * s + b * t) ≤ a * rexp s + b * rexp t -/ nlinarith
  --> k : ¬c < 0  ⊢ a * (c * (1 + s - m)) + b * (c * (1 + t - m)) ≤ c * (1 + (a * s + b * t) - m)
  · obtain rfl : a = 1 - b := by linarith
    --> ⊢ (1 - b) * (c * (1 + s - m)) + b * (c * (1 + t - m)) ≤ c * (1 + ((1 - b) * s + b * t) - m)
    apply le_of_eq; /-> ⊢ (1 - b) * (c * (1 + s - m)) + b * (c * (1 + t - m)) = c * (1 + ((1 - b) * s + b * t) - m) -/ ring
theorem cell_ok {w} (hp : ∀ j < tn w, 0 ≤ ta j) {x y z h : ℝ} (H : cell w x y z h = 1) (r : Space) (h0 : |r 0 - x| ≤ h) (h1 : |r 1 - y| ≤ h) (h2 : |r 2 - z| ≤ h) : 0 ≤ TS w r := by
  obtain ⟨f, hf⟩ : ∃ f : ℝ → ℝ → ℝ → ℝ, ∀ p q s, f p q s = Σ j ≺ tn w, if tf w j < ta j * (dsq x y z (tx j) (ty j) (tz j) * 0.5 - 3 * h ^ 2) then 0 else
    exp (-ta j * dsq x y z (tx j) (ty j) (tz j)) * bend (tc w j) (ta j * (3 * h ^ 2)) (2 * ta j * ((tx j - x) * p + (ty j - y) * q + (tz j - z) * s)) := ⟨_, fun _ _ _ => rfl⟩
  have i (P : Prop) [Decidable P] : (if P then 1 else 0 : ℕ) = 1 ↔ P := by simp
  unfold cell at H
  replace H := (i _).1 H
  have i2 (P : Prop) [Decidable P] (a b : ℝ) : (if P then 0 else (if P then 0 else a) * b) = if P then 0 else a * b := by split_ifs <;> rfl
  replace H : 0 ≤ tbase w + f h h h ∧ 0 ≤ tbase w + f (-h) (-h) (-h) ∧ 0 ≤ tbase w + f h h (-h) ∧ 0 ≤ tbase w + f (-h) (-h) h ∧ 0 ≤ tbase w + f h (-h) h ∧ 0 ≤ tbase w + f (-h) h (-h) ∧ 0 ≤ tbase w + f (-h) h h ∧ 0 ≤ tbase w + f h (-h) (-h) := by
    simp only [hf]; simpa only [i, i2] using H
  have cv (p q s p' q' s' a b : ℝ) (ha : 0 ≤ a) (hb : 0 ≤ b) (e : a + b = 1) (k : 0 ≤ tbase w + f p q s) (k' : 0 ≤ tbase w + f p' q' s') :
      0 ≤ tbase w + f (a * p + b * p') (a * q + b * q') (a * s + b * s') := by
    have : a * f p q s + b * f p' q' s' ≤ f (a * p + b * p') (a * q + b * q') (a * s + b * s') := by
      simp only [hf, mul_sum, ← sum_add_distrib]; refine sum_le_sum fun j _ => ?_
      --> j : ℕ;  x✝ : j ∈ range (tn w)  ⊢ (long)
      split_ifs; /-> h✝ : tf w j < ta j * (dsq x y z (tx j) (ty j) (tz j) * 0.5 - 3 * h ^ 2)  ⊢ a * 0 + b * 0 ≤ 0 -/ simp
      --> h✝ : ¬tf w j < ta j * (dsq x y z (tx j) (ty j) (tz j) * 0.5 - 3 * h ^ 2)  ⊢ (long)
      rw [mul_left_comm a, mul_left_comm b, ← mul_add]
      refine mul_le_mul_of_nonneg_left ((bend_conc _ _ _ _ a b ha hb e).trans_eq ?_) (exp_pos _).le
      --> ⊢ bend (tc w j) (ta j * (3 * h ^ 2)) (a * (2 * ta j * ((tx j - x) * p + (ty j - y) * q + (tz j - z) * s)) + b * (2 * ta j * ((tx j - x) * p' + (ty j - y) * q' + (tz j - z) * s'))) = bend (tc w j) (ta j * (3 * h ^ 2)) (2 * ta j * ((tx j - x) * (a * p + b * p') + (ty j - y) * (a * q + b * q') + (tz j - z) * (a * s + b * s')))
      congr 1; /-> ⊢ … + … = 2 * ta j * … -/ ring
    have e' := congrArg (· * tbase w) e
    --> e' : (a + b) * tbase w = 1 * tbase w
    linarith [mul_nonneg ha k, mul_nonneg hb k']
  have sg {t : ℝ} (k : |t| ≤ h) : ∃ a b : ℝ, 0 ≤ a ∧ 0 ≤ b ∧ a + b = 1 ∧ a * -h + b * h = t := Icc_subset_segment (abs_le.1 k)
  have c0 (q s) (k : 0 ≤ tbase w + f (-h) q s) (k' : 0 ≤ tbase w + f h q s) : 0 ≤ tbase w + f (r 0 - x) q s := by
    obtain ⟨a, b, ha, hb, e, e'⟩ := sg h0
    --> a b : ℝ;  ha : 0 ≤ a;  hb : 0 ≤ b;  e : a + b = 1;  e' : a * -h + b * h = r.ofLp 0 - x
    simpa only [e', ← add_mul, e, one_mul] using cv _ _ _ _ _ _ a b ha hb e k k'
  have c1 (p s) (k : 0 ≤ tbase w + f p (-h) s) (k' : 0 ≤ tbase w + f p h s) : 0 ≤ tbase w + f p (r 1 - y) s := by
    obtain ⟨a, b, ha, hb, e, e'⟩ := sg h1
    --> a b : ℝ;  ha : 0 ≤ a;  hb : 0 ≤ b;  e : a + b = 1;  e' : a * -h + b * h = r.ofLp 1 - y
    simpa only [e', ← add_mul, e, one_mul] using cv _ _ _ _ _ _ a b ha hb e k k'
  have c2 (p q) (k : 0 ≤ tbase w + f p q (-h)) (k' : 0 ≤ tbase w + f p q h) : 0 ≤ tbase w + f p q (r 2 - z) := by
    obtain ⟨a, b, ha, hb, e, e'⟩ := sg h2
    --> a b : ℝ;  ha : 0 ≤ a;  hb : 0 ≤ b;  e : a + b = 1;  e' : a * -h + b * h = r.ofLp 2 - z
    simpa only [e', ← add_mul, e, one_mul] using cv _ _ _ _ _ _ a b ha hb e k k'
  have K : 0 ≤ tbase w + f (r 0 - x) (r 1 - y) (r 2 - z) := by
    obtain ⟨_, _, _, _, _, _, _, _⟩ := H
    --> left✝⁶ : 0 ≤ tbase w + f h h h;  left✝⁵ : 0 ≤ tbase w + f (-h) (-h) (-h)
    --> left✝⁴ : 0 ≤ tbase w + f h h (-h);  left✝³ : 0 ≤ tbase w + f (-h) (-h) h
    --> left✝² : 0 ≤ tbase w + f h (-h) h;  left✝¹ : 0 ≤ tbase w + f (-h) h (-h)
    --> left✝ : 0 ≤ tbase w + f (-h) h h;  right✝ : 0 ≤ tbase w + f h (-h) (-h)
    apply c2 <;> apply c1 <;> apply c0 <;> assumption
  refine K.trans ?_
  --> ⊢ tbase w + f (r.ofLp 0 - x) (r.ofLp 1 - y) (r.ofLp 2 - z) ≤ TS w r
  clear K H c0 c1 c2 cv sg
  rw [hf, tbase, TS, sub_add_eq_add_sub, add_sub_assoc, add_le_add_iff_left, ← sum_sub_distrib]
  --> ⊢ ∑ x_1 ∈ range (tn w), ((if tf w x_1 < ta x_1 * (dsq x y z (tx x_1) (ty x_1) (tz x_1) * 0.5 - 3 * h ^ 2) then 0 else rexp (-ta x_1 * dsq x y z (tx x_1) (ty x_1) (tz x_1)) * bend (tc w x_1) (ta x_1 * (3 * h ^ 2)) (2 * ta x_1 * ((tx x_1 - x) * (r.ofLp 0 - x) + (ty x_1 - y) * (r.ofLp 1 - y) + (tz x_1 - z) * (r.ofLp 2 - z)))) - |tc w x_1| * rexp (-tf w x_1)) ≤ ∑ j ∈ range (tn w), tc w j * gs (ta j) (tx j) (ty j) (tz j) r
  refine sum_le_sum fun j hj => ?_
  --> j : ℕ;  hj : j ∈ range (tn w)
  --> ⊢ (if tf w j < ta j * (dsq x y z (tx j) (ty j) (tz j) * 0.5 - 3 * h ^ 2) then 0 else rexp (-ta j * dsq x y z (tx j) (ty j) (tz j)) * bend (tc w j) (ta j * (3 * h ^ 2)) (2 * ta j * ((tx j - x) * (r.ofLp 0 - x) + (ty j - y) * (r.ofLp 1 - y) + (tz j - z) * (r.ofLp 2 - z)))) - |tc w j| * rexp (-tf w j) ≤ …
  have a0 := hp j (mem_range.1 hj)
  --> a0 : 0 ≤ ta j
  have d : dsq (r 0) (r 1) (r 2) x y z ≤ 3 * h ^ 2 := by
    have k {t : ℝ} (k : |t| ≤ h) := sq_le_sq' (abs_le.1 k).1 (abs_le.1 k).2
    --> k : ∀ {t : ℝ}, |t| ≤ h → t ^ 2 ≤ h ^ 2
    unfold dsq; /-> ⊢ (r.ofLp 0 - x) ^ 2 + (r.ofLp 1 - y) ^ 2 + (r.ofLp 2 - z) ^ 2 ≤ 3 * h ^ 2 -/ linarith [k h0, k h1, k h2]
  have d0 : 0 ≤ dsq (r 0) (r 1) (r 2) x y z := by unfold dsq; /-> ⊢ 0 ≤ (r.ofLp 0 - x) ^ 2 + (r.ofLp 1 - y) ^ 2 + (r.ofLp 2 - z) ^ 2 -/ positivity
  split_ifs with k
  --> k : tf w j < ta j * (dsq x y z (tx j) (ty j) (tz j) * 0.5 - 3 * h ^ 2)
  --> ⊢ 0 - |tc w j| * rexp (-tf w j) ≤ tc w j * gs (ta j) (tx j) (ty j) (tz j) r
  · have : dsq x y z (tx j) (ty j) (tz j) * 0.5 - 3 * h ^ 2 ≤ dsq (r 0) (r 1) (r 2) (tx j) (ty j) (tz j) := by
      unfold dsq at d ⊢
      --> d : (r.ofLp 0 - x) ^ 2 + (r.ofLp 1 - y) ^ 2 + (r.ofLp 2 - z) ^ 2 ≤ 3 * h ^ 2
      --> ⊢ ((x - tx j) ^ 2 + (y - ty j) ^ 2 + (z - tz j) ^ 2) * 0.5 - 3 * h ^ 2 ≤ (r.ofLp 0 - tx j) ^ 2 + (r.ofLp 1 - ty j) ^ 2 + (r.ofLp 2 - tz j) ^ 2
      linarith [sq_nonneg (2 * r 0 - x - tx j), sq_nonneg (2 * r 1 - y - ty j), sq_nonneg (2 * r 2 - z - tz j)]
    have g : gs (ta j) (tx j) (ty j) (tz j) r ≤ exp (-tf w j) := exp_le_exp.2 (by linarith [mul_le_mul_of_nonneg_left this a0])
    linarith [mul_le_mul_of_nonneg_left g (abs_nonneg (tc w j)), mul_le_mul_of_nonneg_right (neg_abs_le (tc w j)) (gs_pos r : 0 < gs (ta j) (tx j) (ty j) (tz j) r).le]
  --> k : ¬tf w j < ta j * (dsq x y z (tx j) (ty j) (tz j) * 0.5 - 3 * h ^ 2)
  --> ⊢ … - |tc w j| * rexp (-tf w j) ≤ …
  · refine (sub_le_self _ (by positivity)).trans ?_
    --> ⊢ rexp (-ta j * dsq x y z (tx j) (ty j) (tz j)) * bend (tc w j) (ta j * (3 * h ^ 2)) (2 * ta j * ((tx j - x) * (r.ofLp 0 - x) + (ty j - y) * (r.ofLp 1 - y) + (tz j - z) * (r.ofLp 2 - z))) ≤ tc w j * gs (ta j) (tx j) (ty j) (tz j) r
    have e : gs (ta j) (tx j) (ty j) (tz j) r = exp (-ta j * dsq x y z (tx j) (ty j) (tz j)) * exp (2 * ta j * ((tx j - x) * (r 0 - x) + (ty j - y) * (r 1 - y) + (tz j - z) * (r 2 - z)) - ta j * dsq (r 0) (r 1) (r 2) x y z) := by
      rw [← exp_add, gs]; congr 1; unfold dsq; /-> ⊢ -ta j * ((r.ofLp 0 - tx j) ^ 2 + (r.ofLp 1 - ty j) ^ 2 + (r.ofLp 2 - tz j) ^ 2) = -ta j * ((x - tx j) ^ 2 + (y - ty j) ^ 2 + (z - tz j) ^ 2) + (… - ta j * ((r.ofLp 0 - x) ^ 2 + (r.ofLp 1 - y) ^ 2 + (r.ofLp 2 - z) ^ 2)) -/ ring
    rw [e, mul_left_comm (tc w j)]; refine mul_le_mul_of_nonneg_left ?_ (exp_pos _).le
    --> ⊢ … ≤ tc w j * rexp (2 * ta j * ((tx j - x) * (r.ofLp 0 - x) + (ty j - y) * (r.ofLp 1 - y) + (tz j - z) * (r.ofLp 2 - z)) - ta j * dsq (r.ofLp 0) (r.ofLp 1) (r.ofLp 2) x y z)
    unfold bend; split_ifs with c
    --> c : tc w j < 0  ⊢ tc w j * rexp … ≤ …
    · exact mul_le_mul_of_nonpos_left (exp_le_exp.2 (sub_le_self _ (mul_nonneg a0 d0))) c.le
    --> c : ¬tc w j < 0
    --> ⊢ tc w j * (1 + … - ta j * (3 * h ^ 2)) ≤ tc w j * rexp (2 * ta j * ((tx j - x) * (r.ofLp 0 - x) + (ty j - y) * (r.ofLp 1 - y) + (tz j - z) * (r.ofLp 2 - z)) - …)
    · exact mul_le_mul_of_nonneg_left (le_trans (by linarith [mul_le_mul_of_nonneg_left d a0]) (add_one_le_exp _)) (not_lt.1 c)
theorem octree_ok {w} (hp : ∀ j < tn w, 0 ≤ ta j) (r : Space) (d) : ∀ x y z h : ℝ, octree w d x y z h = 1 → |r 0 - x| ≤ h → |r 1 - y| ≤ h → |r 2 - z| ≤ h → 0 ≤ TS w r := by
  induction d using Nat.strong_induction_on with | _ d ih =>
  --> ih : ∀ m < d, ∀ (x y z h : ℝ), octree w m x y z h = 1 → |r.ofLp 0 - x| ≤ h → |r.ofLp 1 - y| ≤ h → |r.ofLp 2 - z| ≤ h → 0 ≤ TS w r
  intro x y z h H h0 h1 h2
  --> x y z h : ℝ;  H : octree w d x y z h = 1;  h0 : |r.ofLp 0 - x| ≤ h;  h1 : |r.ofLp 1 - y| ≤ h
  --> h2 : |r.ofLp 2 - z| ≤ h
  rw [octree] at H; split_ifs at H with c d0
  --> c : cell w x y z h = 1;  H : 1 = 1
  · exact cell_ok hp c r h0 h1 h2
  --> c : ¬cell w x y z h = 1;  d0 : ¬d = 0
  --> H : ∏ i ∈ range 2, ∏ j ∈ range 2, ∏ k ∈ range 2, octree w (d - 1) (x + (↑i - 0.5) * h) (y + (↑j - 0.5) * h) (z + (↑k - 0.5) * h) (h / 2) = 1
  have s {t x : ℝ} (k : |t - x| ≤ h) : ∃ i ∈ range 2, |t - (x + ((i : ℕ) - 0.5) * h)| ≤ h / 2 := by
    rw [abs_le] at k
    --> k : -h ≤ t - x ∧ t - x ≤ h
    rcases le_total t x with l | l
    --> l : t ≤ x
    · exact ⟨0, by simp, by rw [abs_le]; push_cast; /-> ⊢ -(h / 2) ≤ t - (x + (0 - 0.5) * h) ∧ t - (x + (0 - 0.5) * h) ≤ h / 2 -/ constructor <;> linarith⟩
    --> l : x ≤ t
    · exact ⟨1, by simp, by rw [abs_le]; push_cast; /-> ⊢ -(h / 2) ≤ t - (x + (1 - 0.5) * h) ∧ t - (x + (1 - 0.5) * h) ≤ h / 2 -/ constructor <;> linarith⟩
  obtain ⟨i, hi, a⟩ := s h0; obtain ⟨j, hj, b⟩ := s h1; obtain ⟨k, hk, c⟩ := s h2
  --> i : ℕ;  hi : i ∈ range 2;  a : |r.ofLp 0 - (x + (↑i - 0.5) * h)| ≤ h / 2;  j : ℕ;  hj : j ∈ range 2
  --> b : |r.ofLp 1 - (y + (↑j - 0.5) * h)| ≤ h / 2;  k : ℕ;  hk : k ∈ range 2
  --> c : |r.ofLp 2 - (z + (↑k - 0.5) * h)| ≤ h / 2
  simp only [prod_eq_one_iff] at H
  --> H : ∀ i ∈ range 2, ∀ i_1 ∈ range 2, ∀ i_2 ∈ range 2, octree w (d - 1) (x + (↑i - 0.5) * h) (y + (↑i_1 - 0.5) * h) (z + (↑i_2 - 0.5) * h) (h / 2) = 1
  exact ih _ (by omega) _ _ _ _ (H i hi j hj k hk) a b c
theorem TS_eq (w r) : TS w r = (if w = 0 then kap else VG r - dlt) + Σ i ≺ nX, Σ g ≺ 4, (if w = 0 then -bc i else bc i * da (bk i)) * pg (bk i) g r := by
  rw [TS, tn, sum_range_add, ← sum_range_div_mod, add_comm (Σ i ≺ nX * 4, _), ← add_assoc]; congr 1
  --> ⊢ (if w = 0 then kap else -dlt) + ∑ x ∈ range (if w = 0 then 0 else nV), tc w (nX * 4 + x) * gs (ta (nX * 4 + x)) (tx (nX * 4 + x)) (ty (nX * 4 + x)) (tz (nX * 4 + x)) r = if w = 0 then kap else VG r - dlt
  · split_ifs <;> simp [tc, ta, tx, ty, tz, VG, neg_add_eq_sub]
  --> ⊢ ∑ i ∈ range (nX * 4), tc w i * gs (ta i) (tx i) (ty i) (tz i) r = ∑ p ∈ range (nX * 4), (if w = 0 then -bc (p / 4) else bc (p / 4) * da (bk (p / 4))) * pg (bk (p / 4)) (p % 4) r
  · exact sc fun j hj => by simp only [tc, ta, tx, ty, tz, hj, if_true, pg]
theorem TS_nonneg (P : Pot.Facts) (F : Cell.Facts) {w} (hw : w < 2) (r) : 0 ≤ TS w r := by
  obtain ⟨-, f1, f2, f3, -⟩ := F
  --> f1 : ∀ i < 3456, ∀ w < 2, octree w 32 (↑(i % 12) + 0.5) (↑(i / 12 % 12) + 0.5) (↑(i / 144) - 11.5) 0.5 = 1
  --> f2 : ∀ w < 2, 0 ≤ (if w = 0 then kap else -dlt) + ∑ j ∈ range (tn w), if ta j = 0 then tc w j else min (tc w j) 0 * rexp (-ta j * max (12 - max |tx j| (max |ty j| |tz j|)) 0 ^ 2)
  --> f3 : ∀ w < 2, ∀ j < tn w, 0 ≤ ta j
  wlog hr : 0 ≤ r 0 ∧ 0 ≤ r 1 generalizing r
  --> this : ∀ (r : Space), 0 ≤ r.ofLp 0 ∧ 0 ≤ r.ofLp 1 → 0 ≤ TS w r;  hr : ¬(0 ≤ r.ofLp 0 ∧ 0 ≤ r.ofLp 1)
  · obtain ⟨g, hg⟩ : ∃ g, 0 ≤ rf g r 0 ∧ 0 ≤ rf g r 1 := by
      rcases le_total 0 (r 0) with a | a <;> rcases le_total 0 (r 1) with b | b <;> [use 0; use 2; use 1; use 3] <;> simp [rf_apply, chi, a, b]
    refine (this _ hg).trans_eq ?_
    --> ⊢ TS w ((rf g) r) = TS w r
    simp only [TS_eq, VG_rf P, (pg_eqv _).sh, ← mul_sum, fun k => sum_x4 g fun g => pg k g r]
  --> hr : 0 ≤ r.ofLp 0 ∧ 0 ≤ r.ofLp 1
  by_cases k : |r 0| < 12 ∧ |r 1| < 12 ∧ |r 2| < 12
  --> k : |r.ofLp 0| < 12 ∧ |r.ofLp 1| < 12 ∧ |r.ofLp 2| < 12
  · simp only [abs_lt] at k
    --> k : (-12 < r.ofLp 0 ∧ r.ofLp 0 < 12) ∧ (-12 < r.ofLp 1 ∧ r.ofLp 1 < 12) ∧ -12 < r.ofLp 2 ∧ r.ofLp 2 < 12
    have fl (t : ℝ) (n : ℕ) (a : 0 ≤ t) (b : t < n) : ∃ i < n, (i : ℝ) ≤ t ∧ t < i + 1 := ⟨⌊t⌋₊, (Nat.floor_lt a).2 b, Nat.floor_le a, Nat.lt_floor_add_one t⟩
    obtain ⟨a, ha, _, _⟩ := fl (r 0) 12 hr.1 k.1.2
    --> a : ℕ;  ha : a < 12;  left✝ : ↑a ≤ r.ofLp 0;  right✝ : r.ofLp 0 < ↑a + 1
    obtain ⟨b, hb, _, _⟩ := fl (r 1) 12 hr.2 k.2.1.2
    --> b : ℕ;  hb : b < 12;  left✝ : ↑b ≤ r.ofLp 1;  right✝ : r.ofLp 1 < ↑b + 1
    obtain ⟨c, hc, _, _⟩ := fl (r 2 + 12) 24 (by linarith) (by push_cast; /-> ⊢ r.ofLp 2 + 12 < 24 -/ linarith)
    --> c : ℕ;  hc : c < 24;  left✝ : ↑c ≤ r.ofLp 2 + 12;  right✝ : r.ofLp 2 + 12 < ↑c + 1
    obtain ⟨i, hi, e1, e2, e3⟩ : ∃ i < 3456, i % 12 = a ∧ i / 12 % 12 = b ∧ i / 144 = c := ⟨a + 12 * b + 144 * c, by omega⟩
    have := f1 i hi w hw
    --> this : octree w 32 (↑(i % 12) + 0.5) (↑(i / 12 % 12) + 0.5) (↑(i / 144) - 11.5) 0.5 = 1
    rw [e1, e2, e3] at this
    --> this : octree w 32 (↑a + 0.5) (↑b + 0.5) (↑c - 11.5) 0.5 = 1
    apply octree_ok (f3 w hw) r _ _ _ _ _ this <;> rw [abs_le] <;> constructor <;> linarith
  --> k : ¬(|r.ofLp 0| < 12 ∧ |r.ofLp 1| < 12 ∧ |r.ofLp 2| < 12)
  · refine (f2 w hw).trans (add_le_add le_rfl (sum_le_sum fun j hj => ?_))
    --> j : ℕ;  hj : j ∈ range (tn w)
    --> ⊢ (if ta j = 0 then tc w j else min (tc w j) 0 * rexp (-ta j * max (12 - max |tx j| (max |ty j| |tz j|)) 0 ^ 2)) ≤ tc w j * gs (ta j) (tx j) (ty j) (tz j) r
    split_ifs with z
    --> z : ta j = 0  ⊢ tc w j ≤ tc w j * gs (ta j) (tx j) (ty j) (tz j) r
    · simp [gs, z]
    --> z : ¬ta j = 0
    --> ⊢ min (tc w j) 0 * rexp (-ta j * max (12 - max |tx j| (max |ty j| |tz j|)) 0 ^ 2) ≤ tc w j * gs (ta j) (tx j) (ty j) (tz j) r
    refine (mul_le_mul_of_nonpos_left (exp_le_exp.2 (mul_le_mul_of_nonpos_left ?_ (neg_nonpos.2 (f3 w hw j (mem_range.1 hj))))) (min_le_right _ _)).trans (mul_le_mul_of_nonneg_right (min_le_left _ _) (exp_pos _).le)
    --> ⊢ max (12 - max |tx j| (max |ty j| |tz j|)) 0 ^ 2 ≤ dsq (r.ofLp 0) (r.ofLp 1) (r.ofLp 2) (tx j) (ty j) (tz j)
    have q {t x m : ℝ} (a : 12 ≤ |t|) (b : |x| ≤ m) : max (12 - m) 0 ^ 2 ≤ (t - x) ^ 2 := by
      rw [← sq_abs (t - x)]; /-> ⊢ max (12 - m) 0 ^ 2 ≤ |t - x| ^ 2 -/ exact pow_le_pow_left₀ (le_max_right _ _) (max_le (by linarith [abs_sub_abs_le_abs_sub t x]) (abs_nonneg _)) 2
    simp only [not_and_or, not_lt] at k
    --> k : 12 ≤ |r.ofLp 0| ∨ 12 ≤ |r.ofLp 1| ∨ 12 ≤ |r.ofLp 2|
    have := sq_nonneg (r 0 - tx j); have := sq_nonneg (r 1 - ty j); have := sq_nonneg (r 2 - tz j)
    --> this✝¹ : 0 ≤ (r.ofLp 0 - tx j) ^ 2;  this✝ : 0 ≤ (r.ofLp 1 - ty j) ^ 2
    --> this : 0 ≤ (r.ofLp 2 - tz j) ^ 2
    unfold dsq
    --> ⊢ … ≤ (r.ofLp 0 - tx j) ^ 2 + (r.ofLp 1 - ty j) ^ 2 + (r.ofLp 2 - tz j) ^ 2
    rcases k with k | k | k
    --> k : 12 ≤ |r.ofLp 0|
    · exact (q (x := tx j) k (by simp)).trans (by linarith)
    --> k : 12 ≤ |r.ofLp 1|
    · exact (q (x := ty j) k (by simp)).trans (by linarith)
    --> k : 12 ≤ |r.ofLp 2|
    · exact (q (x := tz j) k (by simp)).trans (by linarith)

theorem poinc {a x y z : ℝ} (ha : 0 < a) {f : Fn} (hf : Trial f) :
    0 ≤ (∫ r, gs a x y z r * (gradSq f r / 2 - a * f r ^ 2)) + a * √(a / π) ^ 3 * ip f (gs a x y z) ^ 2 := by
  have h := gaussian_poincare ha !₂[x, y, z] 1 hf
  --> h : (2 * a * ↑1 * ∫ (x_1 : Space), rexp (-a * ‖x_1 - !₂[x, y, z]‖ ^ 2) * f x_1 ^ 2) - ∑ m ∈ shellsBelow 1, 2 * a * (↑1 - ↑(m 0) - ↑(m 1) - ↑(m 2)) * (∫ (x_1 : Space), oscillatorState (fun x => a) !₂[x, y, z] m x_1 * rexp (-(a / 2) * ‖x_1 - !₂[x, y, z]‖ ^ 2) * f x_1) ^ 2 ≤ ∫ (x_1 : Space), rexp (-a * ‖x_1 - !₂[x, y, z]‖ ^ 2) * gradSq f x_1
  have hg : Trial (gs a x y z) := gs_trial ha
  have e (r) : oscillatorState (fun _ => a) !₂[x, y, z] ![0, 0, 0] r * exp (-(a / 2) * ‖r - !₂[x, y, z]‖ ^ 2) = √√(a / π) ^ 3 * gs a x y z r := by
    have m (c t) : oscillatorMode a c 0 t = √√(a / π) * exp (-(a / 2) * (t - c) ^ 2) := by simp [oscillatorMode]
    have z0 : (![0, 0, 0] : Fin 3 → ℕ) = fun _ => 0 := by decide
    --> z0 : ![0, 0, 0] = fun x => 0
    simp only [oscillatorState, z0, m, prod_mul_distrib, ← exp_sum, prod_const, card_univ, Fintype.card_fin, mul_assoc, ← exp_add, gs]
    --> ⊢ √√(a / π) ^ 3 * rexp (∑ x_1, -(a / 2) * (r.ofLp x_1 - ![x, y, z] x_1) ^ 2 + -(a / 2) * ‖r - !₂[x, y, z]‖ ^ 2) = √√(a / π) ^ 3 * rexp (-a * dsq (r.ofLp 0) (r.ofLp 1) (r.ofLp 2) x y z)
    congr 2; simp [nsq, dsq, Fin.sum_univ_three]; /-> ⊢ -(a / 2 * (r.ofLp 2 - z) ^ 2) + (-(a / 2 * (r.ofLp 1 - y) ^ 2) + -(a / 2 * (r.ofLp 0 - x) ^ 2)) + -(a / 2 * ((r.ofLp 0 - x) ^ 2 + (r.ofLp 1 - y) ^ 2 + (r.ofLp 2 - z) ^ 2)) = -(a * ((r.ofLp 0 - x) ^ 2 + (r.ofLp 1 - y) ^ 2 + (r.ofLp 2 - z) ^ 2)) -/ ring
  --> e : ∀ (r : Space), oscillatorState (fun x => a) !₂[x, y, z] ![0, 0, 0] r * rexp (-(a / 2) * ‖r - !₂[x, y, z]‖ ^ 2) = √√(a / π) ^ 3 * gs a x y z r
  simp only [sum_shellsBelow, sum_range_one, Nat.sub_zero, e] at h
  --> h : … - 2 * a * (↑1 - ↑(![0, 0, 0] 0) - ↑(![0, 0, 0] 1) - ↑(![0, 0, 0] 2)) * (∫ (x_1 : Space), √√(a / π) ^ 3 * gs a x y z x_1 * f x_1) ^ 2 ≤ …
  simp only [← gs_eq, mul_assoc _ (gs _ _ _ _ _), integral_const_mul, mul_pow, pow_right_comm _ 3 2, sq_sqrt (sqrt_nonneg _)] at h
  --> h : (2 * a * ↑1 * ∫ (x_1 : Space), gs a x y z x_1 * f x_1 ^ 2) - … * (√(a / π) ^ 3 * (∫ (a_1 : Space), gs a x y z a_1 * f a_1) ^ 2) ≤ ∫ (x_1 : Space), gs a x y z x_1 * gradSq f x_1
  simp only [Matrix.cons_val, Nat.cast_one, Nat.cast_zero] at h
  --> h : (2 * a * 1 * …) - 2 * a * (1 - 0 - 0 - 0) * … ≤ …
  rw [ip_comm, ip_eq hg.rapid hf.rapid]
  --> ⊢ 0 ≤ … + a * √(a / π) ^ 3 * (∫ (x_1 : Space), gs a x y z x_1 * f x_1) ^ 2
  generalize gs a x y z = g at *
  --> g : Space → ℝ;  hg : Trial g;  e : ∀ (r : Space), … = √√(a / π) ^ 3 * g r
  --> h : (2 * a * 1 * ∫ (x : Space), g x * f x ^ 2) - 2 * a * (1 - 0 - 0 - 0) * (√(a / π) ^ 3 * (∫ (a : Space), g a * f a) ^ 2) ≤ ∫ (x : Space), g x * gradSq f x
  --> ⊢ 0 ≤ (∫ (r : Space), g r * (gradSq f r / 2 - a * f r ^ 2)) + a * √(a / π) ^ 3 * (∫ (x : Space), g x * f x) ^ 2
  simp only [mul_sub, ← mul_div_assoc, mul_left_comm (g _)]
  --> ⊢ 0 ≤ (∫ (r : Space), g r * gradSq f r / 2 - a * (g r * f r ^ 2)) + …
  rw [integral_sub (by fun_prop) (by fun_prop), integral_div, integral_const_mul]; /-> ⊢ 0 ≤ ((∫ (a : Space), g a * gradSq f a) / 2 - a * ∫ (a : Space), g a * f a ^ 2) + … -/ linarith
theorem crude (P : Pot.Facts) (E : Dict.Facts) (F : Cell.Facts) {f : Fn} (hf : Trial f) :
    dlt * ip f f ≤ kap * ((∫ r, gradSq f r) / 2) + (∫ r, VG r * f r ^ 2) + Σ h ≺ 4, Σ i ≺ nX, bd i * (ip f (D h (bk i)) * ip f (D h (bk i))) := by
  have B := F.1.2.2
  --> B : ∀ i < nX, bk i < nD ∧ 0 ≤ bc i
  have I (i) (hi : i ∈ range nX) (g) (_ : g ∈ range 4) : Integrable fun r => bc i * (pg (bk i) g r * (gradSq f r / 2 - da (bk i) * f r ^ 2)) := by
    have := pg_trial E (B i (mem_range.1 hi)).1 g
    --> this : Trial (pg (bk i) g)
    generalize pg (bk i) g = p at *; /-> p : Space → ℝ;  this : Trial p  ⊢ Integrable (fun r => bc i * (p r * (gradSq f r / 2 - da (bk i) * f r ^ 2))) volume -/ fun_prop
  have J (i hi) := integrable_finsetSum _ (I i hi)
  --> J : ∀ i ∈ range nX, Integrable (fun a => ∑ i_1 ∈ range 4, bc i * (pg (bk i) i_1 a * (gradSq f a / 2 - da (bk i) * f a ^ 2))) volume
  have V := VG_slow P
  --> V : Slow VG
  have m := integral_mono (g := fun r => kap * (gradSq f r / 2) + VG r * f r ^ 2 - dlt * (f r * f r)) (integrable_finsetSum _ J) (by fun_prop) fun r => by
    --> r : Space
    --> ⊢ ∑ i ∈ range nX, ∑ i_1 ∈ range 4, bc i * (pg (bk i) i_1 r * (gradSq f r / 2 - da (bk i) * f r ^ 2)) ≤ (fun r => kap * (gradSq f r / 2) + VG r * f r ^ 2 - dlt * (f r * f r)) r
    have a := mul_nonneg (TS_nonneg P F (w := 0) (by simp) r) (show 0 ≤ gradSq f r / 2 by unfold gradSq; /-> ⊢ 0 ≤ (∑ k, pd (unit k) f r ^ 2) / 2 -/ positivity)
    --> a : 0 ≤ TS 0 r * (gradSq f r / 2)
    have b := mul_nonneg (TS_nonneg P F (w := 1) (by simp) r) (sq_nonneg (f r))
    --> b : 0 ≤ TS 1 r * f r ^ 2
    simp only [TS_eq, if_true, one_ne_zero, if_false, neg_mul, sum_neg_distrib] at a b
    --> a : 0 ≤ (kap + -∑ x ∈ range nX, ∑ x_1 ∈ range 4, bc x * pg (bk x) x_1 r) * (gradSq f r / 2)
    --> b : 0 ≤ (VG r - dlt + ∑ x ∈ range nX, ∑ x_1 ∈ range 4, bc x * da (bk x) * pg (bk x) x_1 r) * f r ^ 2
    have : Σ i ≺ nX, Σ g ≺ 4, bc i * (pg (bk i) g r * (gradSq f r / 2 - da (bk i) * f r ^ 2)) = (Σ i ≺ nX, Σ g ≺ 4, bc i * pg (bk i) g r) * (gradSq f r / 2) - (Σ i ≺ nX, Σ g ≺ 4, bc i * da (bk i) * pg (bk i) g r) * f r ^ 2 := by
      simp only [sum_mul, ← sum_sub_distrib]; /-> ⊢ … = ∑ x ∈ range nX, ∑ x_1 ∈ range 4, (bc x * pg (bk x) x_1 r * (gradSq f r / 2) - bc x * da (bk x) * pg (bk x) x_1 r * f r ^ 2) -/ sums
    simp only [this]; /-> ⊢ (∑ i ∈ range nX, ∑ g ∈ range 4, bc i * pg (bk i) g r) * (gradSq f r / 2) - (∑ i ∈ range nX, ∑ g ∈ range 4, bc i * da (bk i) * pg (bk i) g r) * f r ^ 2 ≤ … -/ linarith
  --> m : ∫ (x : Space), ∑ i ∈ range nX, ∑ i_1 ∈ range 4, bc i * (pg (bk i) i_1 x * (gradSq f x / 2 - da (bk i) * f x ^ 2)) ≤ ∫ (x : Space), kap * (gradSq f x / 2) + VG x * f x ^ 2 - dlt * (f x * f x)
  rw [integral_finsetSum _ J, integral_sub (by fun_prop) (by fun_prop), integral_add (by fun_prop) (by fun_prop), integral_const_mul, integral_const_mul, integral_div, ← ip_eq hf.rapid hf.rapid] at m
  --> m : ∑ i ∈ range nX, ∫ (a : Space), ∑ i_1 ∈ range 4, bc i * (pg (bk i) i_1 a * (gradSq f a / 2 - da (bk i) * f a ^ 2)) ≤ (kap * ((∫ (a : Space), gradSq f a) / 2) + ∫ (a : Space), VG a * f a ^ 2) - dlt * (ip f) f
  have : 0 ≤ Σ i ≺ nX, ((∫ r, Σ g ≺ 4, bc i * (pg (bk i) g r * (gradSq f r / 2 - da (bk i) * f r ^ 2))) + Σ h ≺ 4, bd i * (ip f (D h (bk i)) * ip f (D h (bk i)))) := sum_nonneg fun i hi => by
    --> i : ℕ;  hi : i ∈ range nX
    --> ⊢ 0 ≤ (∫ (r : Space), ∑ g ∈ range 4, bc i * (pg (bk i) g r * (gradSq f r / 2 - da (bk i) * f r ^ 2))) + ∑ h ∈ range 4, …
    obtain ⟨b1, b2⟩ := B i (mem_range.1 hi)
    --> b1 : bk i < nD;  b2 : 0 ≤ bc i
    have k (g) : 0 ≤ (∫ r, pg (bk i) g r * (gradSq f r / 2 - da (bk i) * f r ^ 2)) + da (bk i) * √(da (bk i) / π) ^ 3 * ip f (pg (bk i) g) ^ 2 := poinc (E.1 _ b1).1 hf
    refine (sum_nonneg fun g (_ : g ∈ range 4) => mul_nonneg b2 (k g)).trans_eq ?_
    --> ⊢ ∑ i_1 ∈ range 4, bc i * ((∫ (r : Space), pg (bk i) i_1 r * …) + da (bk i) * √(da (bk i) / π) ^ 3 * (ip f) (pg (bk i) i_1) ^ 2) = (∫ (r : Space), ∑ g ∈ range 4, bc i * (pg (bk i) g r * (gradSq f r / 2 - da (bk i) * f r ^ 2))) + …
    rw [integral_finsetSum _ (I i hi)]; simp only [integral_const_mul, D, sy, bd]; lin
    --> ⊢ … = (∑ x ∈ range 4, bc i * ∫ (a : Space), pg (bk i) x a * (gradSq f a / 2 - da (bk i) * f a ^ 2)) + ∑ x ∈ range 4, bc i * da (bk i) * √(da (bk i) / π) ^ 3 / 4 * ((∑ x_1 ∈ range 4, chi x x_1 * (ip f) (pg (bk i) x_1)) * ∑ x_1 ∈ range 4, chi x x_1 * (ip f) (pg (bk i) x_1))
    simp [sum_range_succ, chi]; ring
  rw [sum_add_distrib, sum_comm] at this; /-> this : 0 ≤ (∑ x ∈ range nX, ∫ (r : Space), ∑ g ∈ range 4, bc x * (pg (bk x) g r * (gradSq f r / 2 - da (bk x) * f r ^ 2))) + ∑ y ∈ range 4, ∑ x ∈ range nX, bd x * ((ip f) (D y (bk x)) * (ip f) (D y (bk x))) -/ linarith
end S
end
end

-- Module Stage
def Stage.Facts : Prop :=
  (∀ «p» : ℕ, «p» < (Numerics.«nB») → ((Numerics.«tb» «p») < (Numerics.«nD»))) ∧
  (∀ «h» : ℕ, «h» < (4 : ℕ) → (Numerics.psd (Numerics.«nB») fun «s» «t» : ℕ => ((if («s» = «t») then ((1 : ℝ)) else (0 : ℝ)) - (∑ «i» ∈ Finset.range («s» + (1 : ℕ)), ((Numerics.«TL» «h» «s» «i») * (Numerics.«TLQ» «h» «t» «i»)))))) ∧
  True
section
noncomputable section
namespace S
open Finset Numerics QM Real
def hg (a x y z : ℝ) (r : Space) : ℝ := -kap / 2 * lg a x y z r + VG r * gs a x y z r
def vt (i : ℕ) (r : Space) : ℝ := vc i * gs (va i) (NX (vA i) 0) (NX (vA i) 1) (NX (vA i) 2) r
def Hp (k g : ℕ) : Fn := hg (da k) (chi 1 g * dx k) (chi 2 g * dy k) (dz k)
variable (P : Pot.Facts) {a b x y z u v w : ℝ}
include P
theorem vt_slow {i} (hi : i < nV) : Slow (vt i) := (gs_slow (P.2.1 i hi).2.1).const_mul _
theorem vt_int {i} (hi : i < nV) (ha : 0 < a) : ∫ r, gs a x y z r * vt i r = vov i a x y z := by
  simp only [vt, mul_left_comm _ (vc i), integral_const_mul, int_gg ha (P.2.1 i hi).2.1, vov]
  --> ⊢ vc i * ovl a x y z (va i) (NX (vA i) 0) (NX (vA i) 1) (NX (vA i) 2) = vk i * rexp (-(a * va i / (a + va i)) * sq3 (x - NX (vA i) 0) y (z - NX (vA i) 2)) / ((a + va i) * √(a + va i))
  have p := (add_pos_of_pos_of_nonneg ha (P.2.1 i hi).2.1).le
  --> p : 0 ≤ a + va i
  have y0 : NX (vA i) 1 = 0 := by simp [NX]
  rw [ovl, sqrt_div' _ p, div_pow, pow_succ √(a + va i), sq_sqrt p]
  --> ⊢ vc i * (√cpi ^ 3 / ((a + va i) * √(a + va i)) * pK a x y z (va i) (NX (vA i) 0) (NX (vA i) 1) (NX (vA i) 2)) = …
  simp only [pK, dsq, sq3, sq, y0, sub_zero, vk]; /-> ⊢ vc i * (… * rexp (-(a * va i / (a + va i)) * ((x - NX (vA i) 0) * (x - NX (vA i) 0) + y * y + (z - NX (vA i) 2) * (z - NX (vA i) 2)))) = vc i * √cpi ^ 3 * rexp (-(a * va i / (a + va i)) * ((x - NX (vA i) 0) * (x - NX (vA i) 0) + y * y + (z - NX (vA i) 2) * (z - NX (vA i) 2))) / ((a + va i) * √(a + va i)) -/ rw [div_mul_eq_mul_div, ← mul_div_assoc, mul_assoc]
theorem v_int {n} (hn : n ≤ nV) (ha : 0 < a) : ∫ r, gs a x y z r * Σ i ≺ n, vt i r = vint n a x y z := by
  simp only [mul_sum]
  --> ⊢ ∫ (r : Space), ∑ i ∈ range n, gs a x y z r * vt i r = vint n a x y z
  rw [integral_finsetSum _ fun i hi => ((gs_trial ha).rapid.mul_slow (vt_slow P ((mem_range.1 hi).trans_le hn))).integrable]
  --> ⊢ ∑ i ∈ range n, ∫ (a_1 : Space), gs a x y z a_1 * vt i a_1 = vint n a x y z
  exact sc fun i hi => vt_int P (hi.trans_le hn) ha
theorem vv_int (ha : 0 < a) : ∫ r, gs a x y z r * VG r ^ 2 = vvint a x y z := by
  have e (r n) : (Σ i ≺ n, vt i r) ^ 2 = Σ i ≺ n, vt i r * (2 * Σ j ≺ i, vt j r + vt i r) := by
    induction n with
    --> ⊢ (∑ i ∈ range 0, vt i r) ^ 2 = ∑ i ∈ range 0, vt i r * (2 * ∑ j ∈ range i, vt j r + vt i r)
    | zero => simp
    --> ih : (∑ i ∈ range n, vt i r) ^ 2 = ∑ i ∈ range n, vt i r * (2 * ∑ j ∈ range i, vt j r + vt i r)
    --> ⊢ (∑ i ∈ range (n + 1), vt i r) ^ 2 = ∑ i ∈ range (n + 1), vt i r * (2 * ∑ j ∈ range i, vt j r + vt i r)
    | succ n ih => rw [sum_range_succ, sum_range_succ, ← ih]; /-> ⊢ (∑ x ∈ range n, vt x r + vt n r) ^ 2 = (∑ i ∈ range n, vt i r) ^ 2 + vt n r * (2 * ∑ j ∈ range n, vt j r + vt n r) -/ ring
  have s {i} (hi : i < nV) : Slow fun r => Σ j ≺ i, vt j r := Slow.sum _ fun j hj => vt_slow P ((mem_range.1 hj).trans hi)
  simp only [show ∀ r, VG r = Σ i ≺ nV, vt i r from fun _ => rfl, e, mul_sum (range nV)]
  --> ⊢ ∫ (r : Space), ∑ i ∈ range nV, gs a x y z r * (vt i r * (2 * ∑ i ∈ range i, vt i r + vt i r)) = vvint a x y z
  rw [integral_finsetSum _ fun i hi => ((gs_trial ha).rapid.mul_slow ((vt_slow P (mem_range.1 hi)).mul (((s (mem_range.1 hi)).const_mul 2).add (vt_slow P (mem_range.1 hi))))).integrable]
  --> ⊢ ∑ i ∈ range nV, ∫ (a_1 : Space), gs a x y z a_1 * (vt i a_1 * (2 * ∑ j ∈ range i, vt j a_1 + vt i a_1)) = vvint a x y z
  refine sc fun i hi => ?_
  --> i : ℕ;  hi : i < nV
  --> ⊢ … = vc i * pK a x y z (va i) (NX (vA i) 0) (NX (vA i) 1) (NX (vA i) 2) * vhalf i (a + va i) (pM a x (va i) (NX (vA i) 0)) (pM a y (va i) (NX (vA i) 1)) (pM a z (va i) (NX (vA i) 2))
  have p := add_pos_of_pos_of_nonneg ha (P.2.1 i hi).2.1
  --> p : 0 < a + va i
  rw [vhalf, ← v_int P hi.le p, ← vt_int P hi p, ← integral_const_mul, ← integral_add (((gs_trial p).rapid.mul_slow (s hi)).integrable.const_mul 2) ((gs_trial p).rapid.mul_slow (vt_slow P hi)).integrable, ← integral_const_mul]
  --> ⊢ … = ∫ (a_1 : Space), … * (2 * (gs (a + va i) (pM a x (va i) (NX (vA i) 0)) (pM a y (va i) (NX (vA i) 1)) (pM a z (va i) (NX (vA i) 2)) a_1 * ∑ j ∈ range i, vt j a_1) + gs (a + va i) (pM a x (va i) (NX (vA i) 0)) (pM a y (va i) (NX (vA i) 1)) (pM a z (va i) (NX (vA i) 2)) a_1 * vt i a_1)
  congr 1; ext r
  --> r : Space
  --> ⊢ gs a x y z r * (vt i r * (2 * ∑ j ∈ range i, vt j r + vt i r)) = … * (2 * (gs (a + va i) (pM a x (va i) (NX (vA i) 0)) (pM a y (va i) (NX (vA i) 1)) (pM a z (va i) (NX (vA i) 2)) r * ∑ j ∈ range i, vt j r) + gs (a + va i) (pM a x (va i) (NX (vA i) 0)) (pM a y (va i) (NX (vA i) 1)) (pM a z (va i) (NX (vA i) 2)) r * vt i r)
  rw [← mul_assoc]; nth_rw 1 [vt]; rw [mul_left_comm _ (vc i), gs_mul p]; /-> ⊢ vc i * (… * …) * (2 * ∑ j ∈ range i, vt j r + vt i r) = vc i * pK a x y z (va i) (NX (vA i) 0) (NX (vA i) 1) (NX (vA i) 2) * (2 * (… * ∑ j ∈ range i, vt j r) + gs (a + va i) (pM a x (va i) (NX (vA i) 0)) (pM a y (va i) (NX (vA i) 1)) (pM a z (va i) (NX (vA i) 2)) r * vt i r) -/ ring
theorem lv_int (ha : 0 < a) (hb : 0 < b) : ∫ r, lg b u v w r * (gs a x y z r * VG r) = lvint b u v w a x y z := by
  simp only [show ∀ r, VG r = Σ i ≺ nV, vt i r from fun _ => rfl, mul_sum]
  --> ⊢ ∫ (r : Space), ∑ i ∈ range nV, lg b u v w r * (gs a x y z r * vt i r) = lvint b u v w a x y z
  rw [integral_finsetSum _ fun i hi => ((lg_trial hb).rapid.mul_slow ((gs_slow ha.le).mul (vt_slow P (mem_range.1 hi)))).integrable]
  --> ⊢ ∑ i ∈ range nV, ∫ (a_1 : Space), lg b u v w a_1 * (gs a x y z a_1 * vt i a_1) = lvint b u v w a x y z
  refine sc fun i hi => ?_
  --> i : ℕ;  hi : i < nV
  --> ⊢ … = vc i * pK a x y z (va i) (NX (vA i) 0) (NX (vA i) 1) (NX (vA i) 2) * lov b u v w (a + va i) (pM a x (va i) (NX (vA i) 0)) (pM a y (va i) (NX (vA i) 1)) (pM a z (va i) (NX (vA i) 2))
  have p := add_pos_of_pos_of_nonneg ha (P.2.1 i hi).2.1
  --> p : 0 < a + va i
  rw [← int_lg hb p, ← integral_const_mul]; congr 1; ext r
  --> r : Space
  --> ⊢ lg b u v w r * (gs a x y z r * vt i r) = … * (lg b u v w r * gs (a + va i) (pM a x (va i) (NX (vA i) 0)) (pM a y (va i) (NX (vA i) 1)) (pM a z (va i) (NX (vA i) 2)) r)
  rw [vt, mul_left_comm _ (vc i), gs_mul p]; /-> ⊢ lg b u v w r * (vc i * (… * …)) = vc i * pK a x y z (va i) (NX (vA i) 0) (NX (vA i) 1) (NX (vA i) 2) * (lg b u v w r * gs (a + va i) (pM a x (va i) (NX (vA i) 0)) (pM a y (va i) (NX (vA i) 1)) (pM a z (va i) (NX (vA i) 2)) r) -/ ring
theorem hg_rapid (ha : 0 < a) : Rapid (hg a x y z) := ((lg_trial ha).rapid.const_mul _).add ((gs_trial ha).rapid.slow_mul (VG_slow P))
theorem hg_int (ha : 0 < a) (hb : 0 < b) : ∫ r, hg a x y z r * gs b u v w r = hgint a x y z b u v w ∧ ∫ r, hg a x y z r * hg b u v w r = hhint a x y z b u v w := by
  have p := add_pos ha hb
  --> p : 0 < a + b
  rw [hgint, hhint, ← int_lg ha hb, ← int_ll ha hb, ← lv_int P ha hb, ← lv_int P hb ha, ← v_int P le_rfl p, ← vv_int P p]
  simp only [show ∀ r, Σ i ≺ nV, vt i r = VG r from fun _ => rfl, ← integral_const_mul (pK a x y z b u v w), ← mul_assoc (pK a x y z b u v w), ← gs_mul p, hg]
  have := VG_slow P
  --> this : Slow VG  ⊢ (long)
  have h1 : Rapid (gs a x y z) := (gs_trial ha).rapid
  have h2 : Rapid (gs b u v w) := (gs_trial hb).rapid
  have h3 : Rapid (lg a x y z) := (lg_trial ha).rapid
  have h4 : Rapid (lg b u v w) := (lg_trial hb).rapid
  generalize gs a x y z = f1, gs b u v w = f2, lg a x y z = f3, lg b u v w = f4, VG = V at *
  --> f1 f2 f3 f4 V : Space → ℝ;  this : Slow V;  h1 : Rapid f1;  h2 : Rapid f2;  h3 : Rapid f3
  --> h4 : Rapid f4
  --> ⊢ ∫ (r : Space), (-kap / 2 * f3 r + V r * f1 r) * f2 r = (-kap / 2 * ∫ (r : Space), f3 r * f2 r) + ∫ (a : Space), f1 a * f2 a * V a ∧ ∫ (r : Space), (-kap / 2 * f3 r + V r * f1 r) * (-kap / 2 * f4 r + V r * f2 r) = (kap ^ 2 / 4 * ∫ (r : Space), f3 r * f4 r) - kap / 2 * ((∫ (r : Space), f3 r * (f2 r * V r)) + ∫ (r : Space), f4 r * (f1 r * V r)) + ∫ (a : Space), f1 a * f2 a * V a ^ 2
  simp (disch := fun_prop) only [← integral_const_mul, ← integral_add, ← integral_sub]
  --> ⊢ … = ∫ (a : Space), -kap / 2 * (f3 a * f2 a) + f1 a * f2 a * V a ∧ … = ∫ (a : Space), kap ^ 2 / 4 * (f3 a * f4 a) - kap / 2 * (f3 a * (f2 a * V a) + f4 a * (f1 a * V a)) + f1 a * f2 a * V a ^ 2
  constructor <;> congr 1 <;> ext r <;> ring
theorem Hp_eqv (k) : Eqv (Hp k) := fun g r => by simp only [Hp, hg, gs_rf, lg_rf, VG_rf P, chi_zero, one_mul]

theorem stage (E : Dict.Facts) (C : Cell.Facts) (F : Stage.Facts) {u : Fn} (hu : Test u) :
    (1 - kap - 8 * Σ a ≺ 6, hy a) * ((∫ r, gradSq u r) / 2) + Σ h ≺ 4, (Σ t ≺ nB, (Σ p ≺ t + 1, TL h t p *
      (Σ k ≺ nD, TA h p k * ip u (D h k) + Σ i ≺ nX, bd i * DS h (tb p) (bk i) * ip u (D h (bk i)))) ^ 2 - Σ i ≺ nX, bd i * (ip u (D h (bk i)) * ip u (D h (bk i)))) ≤ form₁ v1 u u := by
  obtain ⟨k0, d0, hb⟩ := C.1
  --> k0 : 0 < kap;  d0 : 0 < dlt;  hb : ∀ i < nX, bk i < nD ∧ 0 ≤ bc i
  have V := VG_slow P
  --> V : Slow VG
  have W : Weight fun r => VG r / kap := V.weight.div_const _
  obtain ⟨B, hB, Bs⟩ : ∃ B : Bil Fn, (∀ f ∈ trialS, ∀ g ∈ trialS, B f g = kap * form₁ (fun r => VG r / kap) f g) ∧ ∀ f g, B f g = B g f := by
    obtain ⟨p, h1, h2⟩ := exists_proj trialS
    --> p : (Space → ℝ) →ₗ[ℝ] Space → ℝ;  h1 : ∀ (f : Space → ℝ), p f ∈ trialS;  h2 : ∀ f ∈ trialS, p f = f
    have s (f g) : kap * form₁ (fun r => VG r / kap) (p f) (p g) = kap * form₁ (fun r => VG r / kap) (p g) (p f) := by rw [form₁_comm]
    refine ⟨mkBil _ s fun w s t f g => ?_, fun f hf g hg => ?_, s⟩
    --> w : Space → ℝ;  s t : ℝ;  f g : Space → ℝ
    --> ⊢ kap * form₁ (fun r => VG r / kap) (p w) (p (s • f + t • g)) = s * (kap * form₁ (fun r => VG r / kap) (p w) (p f)) + t * (kap * form₁ (fun r => VG r / kap) (p w) (p g))
    · lin; rw [(isL2Form_form₁ W).linear _ (h1 w) s _ _ (h1 f) (trialS.smul_mem t (h1 g)), form₁_comm (ψ := t • p g), show t • p g = fun x => t * p g x from rfl, form₁_const_mul, form₁_comm (φ := p g)]; /-> ⊢ kap * (s * … + t * …) = s * (kap * form₁ (fun r => VG r / kap) (p w) (p f)) + t * (kap * form₁ (fun r => VG r / kap) (p w) (p g)) -/ ring
    --> f : Space → ℝ;  hf : f ∈ trialS;  g : Space → ℝ;  hg : g ∈ trialS
    --> ⊢ ((mkBil (fun f g => kap * form₁ (fun r => VG r / kap) (p f) (p g)) s ⋯) f) g = …
    · show kap * form₁ _ (p f) (p g) = _; /-> ⊢ kap * form₁ (fun r => VG r / kap) (p f) (p g) = kap * form₁ (fun r => VG r / kap) f g -/ rw [h2 f hf, h2 g hg]
  have Bd (f) (hf : Trial f) : B f f = kap * ((∫ r, gradSq f r) / 2) + ∫ r, VG r * f r ^ 2 := by
    rw [hB f hf f hf, form₁_self W hf]; simp only [div_mul_eq_mul_div, integral_div]; /-> ⊢ kap * ((∫ (x : Space), gradSq f x) / 2 + (∫ (a : Space), VG a * f a ^ 2) / kap) = kap * ((∫ (x : Space), gradSq f x) / 2) + ∫ (r : Space), VG r * f r ^ 2 -/ field_simp
  have pa {p} (hp : p < nB) := (E.1 _ (F.1 p hp)).1
  --> pa : ∀ {p : ℕ}, p < nB → 0 < da (tb p)
  have BH (h) {p} (hp : p < nB) {f} (hf : Trial f) : B (D h (tb p)) f = ip (sy h (Hp (tb p))) f := by
    unfold D sy; lin; refine sc' fun g => ?_; congr 1
    --> g : ℕ  ⊢ (B (pg (tb p) g)) f = (ip (Hp (tb p) g)) f
    rw [hB _ (pg_trial E (F.1 p hp) g) f hf, Hp, ip_eq (hg_rapid P (pa hp)) hf.rapid,
      green₁ [] W (pg_trial E (F.1 p hp) g) hf (h := fun r => Hp (tb p) g r / kap) ((hg_rapid P (pa hp)).weight.div_const _) (fun _ _ => gs_smooth.contDiffAt) fun r _ => by
        --> r : Space;  x✝ : r ∉ []
        --> ⊢ -lap (pg (tb p) g) r / 2 + VG r / kap * pg (tb p) g r = Hp (tb p) g r / kap
        simp only [pg, lap_gs, Hp, hg]; /-> ⊢ -lg (da (tb p)) (chi 1 g * dx (tb p)) (chi 2 g * dy (tb p)) (dz (tb p)) r / 2 + VG r / kap * gs (da (tb p)) (chi 1 g * dx (tb p)) (chi 2 g * dy (tb p)) (dz (tb p)) r = (-kap / 2 * lg (da (tb p)) (chi 1 g * dx (tb p)) (chi 2 g * dy (tb p)) (dz (tb p)) r + VG r * gs (da (tb p)) (chi 1 g * dx (tb p)) (chi 2 g * dy (tb p)) (dz (tb p)) r) / kap -/ field_simp]
    --> ⊢ kap * ∫ (x : Space), Hp (tb p) g x / kap * f x = ∫ (x : Space), hg (da (tb p)) (chi 1 g * dx (tb p)) (chi 2 g * dy (tb p)) (dz (tb p)) x * f x
    simp only [div_mul_eq_mul_div, integral_div, Hp]; /-> ⊢ kap * ((∫ (a : Space), hg (da (tb p)) (chi 1 g * dx (tb p)) (chi 2 g * dy (tb p)) (dz (tb p)) a * f a) / kap) = … -/ field_simp
  have e1 {h h' p l} (hh : h < 4) (hh' : h' < 4) (hp : p < nB) (hl : l < nD) : ip (sy h (Hp (tb p))) (D h' l) = if h = h' then HG h p l else 0 := by
    rw [D, ip_sy hh hh' (Hp_eqv P _) (pg_eqv l) (fun g => hg_rapid P (pa hp)) fun g => (pg_trial E hl g).rapid]
    --> ⊢ (if h = h' then 4 * ∑ g ∈ range 4, chi h g * ∫ (r : Space), Hp (tb p) 0 r * pg l g r else 0) = if h = h' then HG h p l else 0
    simp only [pg, Hp, (hg_int P (pa hp) (E.1 l hl).1).1, HG, HG0, chi_zero, one_mul]
  have e2 {h h' p q} (hh : h < 4) (hh' : h' < 4) (hp : p < nB) (hq : q < nB) : ip (sy h (Hp (tb p))) (sy h' (Hp (tb q))) = if h = h' then HH h p q else 0 := by
    wlog k : q ≤ p generalizing h h' p q
    --> this : ∀ {h h' p q : ℕ}, h < 4 → h' < 4 → p < nB → q < nB → q ≤ p → (ip (sy h (Hp (tb p)))) (sy h' (Hp (tb q))) = if h = h' then HH h p q else 0
    --> k : ¬q ≤ p
    · rw [ip_comm, this hh' hh hq hp (by omega)]; /-> ⊢ (if h' = h then HH h' q p else 0) = if h = h' then HH h p q else 0 -/ simp +contextual only [eq_comm (a := h'), HH, max_comm q, min_comm q]
    --> k : q ≤ p
    rw [ip_sy hh hh' (Hp_eqv P _) (Hp_eqv P _) (fun g => hg_rapid P (pa hp)) fun g => hg_rapid P (pa hq)]
    --> ⊢ (if h = h' then 4 * ∑ g ∈ range 4, chi h g * ∫ (r : Space), Hp (tb p) 0 r * Hp (tb q) g r else 0) = if h = h' then HH h p q else 0
    simp only [Hp, (hg_int P (pa hp) (pa hq)).2, HH, HH0, chi_zero, one_mul, max_eq_left k, min_eq_right k, k, if_true]
  obtain ⟨ff, hff⟩ : ∃ ff : ℕ → ℕ → Fn, ∀ h p, ff h p = Σ k ≺ nD, TA h p k • D h k := ⟨_, fun _ _ => rfl⟩
  have e3 {h h' p l} (hh : h < 4) (hh' : h' < 4) (hl : l < nD) : ip (D h l) (ff h' p) = if h = h' then AS h p l else 0 := by
    rw [hff]; lin; rw [sc fun k hk => by rw [ip_DD E hh hh' hl hk]]; /-> ⊢ (∑ i ∈ range nD, TA h' p i * if h = h' then DS h l i else 0) = if h = h' then AS h p l else 0 -/ split_ifs with k <;> simp [k, AS]
  choose! β hβ using fun h hh => inner_proj (L := TL h) (Q := TQ h) (F.2.1 h hh) fun p => Σ k ≺ nD, TA h p k * ip u (D h k) + Σ i ≺ nX, bd i * DS h (tb p) (bk i) * ip u (D h (bk i))
  --> β : ℕ → ℕ → ℝ
  --> hβ : ∀ h < 4, ∑ t ∈ range nB, (∑ i ∈ range (t + 1), TL h t i * (∑ k ∈ range nD, TA h i k * (ip u) (D h k) + ∑ i_1 ∈ range nX, bd i_1 * DS h (tb i) (bk i_1) * (ip u) (D h (bk i_1)))) ^ 2 ≤ 2 * ∑ i ∈ range nB, β h i * (∑ k ∈ range nD, TA h i k * (ip u) (D h k) + ∑ i_1 ∈ range nX, bd i_1 * DS h (tb i) (bk i_1) * (ip u) (D h (bk i_1))) - quad nB (TQ h) (β h)
  obtain ⟨X, hX⟩ : ∃ X : Bil Fn, ∀ f g, X f g = Σ h ≺ 4, Σ i ≺ nX, bd i * (ip f (D h (bk i)) * ip g (D h (bk i))) :=
    ⟨Σ h ≺ 4, Σ i ≺ nX, bd i • (LinearMap.mul ℝ ℝ).compl₁₂ (ip.flip (D h (bk i))) (ip.flip (D h (bk i))), fun f g => by lin; /-> f g : Space → ℝ  ⊢ ∑ x ∈ range 4, ∑ x_1 ∈ range nX, bd x_1 * (((LinearMap.mul ℝ ℝ).compl₁₂ ((LinearMap.flip ip) (D x (bk x_1))) ((LinearMap.flip ip) (D x (bk x_1)))) f) g = ∑ h ∈ range 4, ∑ i ∈ range nX, bd i * ((ip f) (D h (bk i)) * (ip g) (D h (bk i))) -/ rfl⟩
  have e4 {h p} (hh : h < 4) (hp : p < nB) (g) : X (D h (tb p)) g = Σ i ≺ nX, bd i * (DS h (tb p) (bk i) * ip g (D h (bk i))) := by
    rw [hX, sum_comm]; refine sc fun i hi => ?_
    --> i : ℕ;  hi : i < nX
    --> ⊢ ∑ x ∈ range 4, bd i * ((ip (D h (tb p))) (D x (bk i)) * (ip g) (D x (bk i))) = …
    rw [sc fun h' hh' => by rw [ip_DD E hh hh' (F.1 p hp) (hb i hi).1]]; /-> ⊢ ∑ i_1 ∈ range 4, bd i * ((if h = i_1 then DS h (tb p) (bk i) else 0) * (ip g) (D i_1 (bk i))) = … -/ simp [hh]
  have q1 := blocks ip (n := nB) (f := fun h p => D h (tb p)) (g := ff) (fun h hh h' hh' p hp q _ => e3 hh hh' (F.1 p hp)) β
  --> q1 : (ip (∑ h ∈ range 4, ∑ k ∈ range nB, β h k • D h (tb k))) (∑ h ∈ range 4, ∑ k ∈ range nB, β h k • ff h k) = ∑ h ∈ range 4, quad nB (fun p q => AS h q (tb p)) (β h)
  have q2 := blocks ip (n := nB) (f := fun h p => sy h (Hp (tb p))) (g := fun h p => D h (tb p)) (fun h hh h' hh' p hp q hq => e1 hh hh' hp (F.1 q hq)) β
  --> q2 : (ip (∑ h ∈ range 4, ∑ k ∈ range nB, β h k • sy h (Hp (tb k)))) (∑ h ∈ range 4, ∑ k ∈ range nB, β h k • D h (tb k)) = ∑ h ∈ range 4, quad nB (fun p q => HG h p (tb q)) (β h)
  have q3 := blocks X (n := nB) (f := fun h p => D h (tb p)) (g := fun h p => D h (tb p)) (Q := fun h p q => Σ i ≺ nX, bd i * (DS h (tb p) (bk i) * DS h (tb q) (bk i))) (fun h hh h' hh' p hp q hq => by
    --> h : ℕ;  hh : h < 4;  h' : ℕ;  hh' : h' < 4;  p : ℕ;  hp : p < nB;  q : ℕ;  hq : q < nB
    --> ⊢ (X (D h (tb p))) (D h' (tb q)) = if h = h' then ∑ i ∈ range nX, bd i * (DS h (tb p) (bk i) * DS h (tb q) (bk i)) else 0
    rw [e4 hh hp, sc fun i hi => by rw [ip_DD E hh' hh (F.1 q hq) (hb i hi).1]]
    --> ⊢ ∑ i ∈ range nX, bd i * (DS h (tb p) (bk i) * if h' = h then DS h' (tb q) (bk i) else 0) = …
    by_cases k : h = h' <;> simp [k, eq_comm (a := h')]) β
  --> q3 : (X (∑ h ∈ range 4, ∑ k ∈ range nB, β h k • D h (tb k))) (∑ h ∈ range 4, ∑ k ∈ range nB, β h k • D h (tb k)) = ∑ h ∈ range 4, quad nB (fun p q => ∑ i ∈ range nX, bd i * (DS h (tb p) (bk i) * DS h (tb q) (bk i))) (β h)
  have q4 := blocks ip (n := nB) (f := fun h p => sy h (Hp (tb p)) - ff h p) (g := fun h p => sy h (Hp (tb p)) - ff h p)
    (Q := fun h p q => HH h p q - Σ k ≺ nD, (TA h q k * HG h p k + TA h p k * (HG h q k - AS h q k))) (fun h hh h' hh' p hp q hq => by
    --> h : ℕ;  hh : h < 4;  h' : ℕ;  hh' : h' < 4;  p : ℕ;  hp : p < nB;  q : ℕ;  hq : q < nB
    --> ⊢ (ip (sy h (Hp (tb p)) - ff h p)) (sy h' (Hp (tb q)) - ff h' q) = if h = h' then HH h p q - ∑ k ∈ range nD, (TA h q k * HG h p k + TA h p k * (HG h q k - AS h q k)) else 0
    rw [LinearMap.map_sub₂, map_sub, e2 hh hh' hp hq, hff h p]; nth_rw 1 [hff]; lin
    --> ⊢ (if h = h' then HH h p q else 0) - ∑ x ∈ range nD, TA h' q x * (ip (sy h (Hp (tb p)))) (D h' x) - (∑ x ∈ range nD, TA h p x * (ip (D h x)) (sy h' (Hp (tb q))) - ∑ x ∈ range nD, TA h p x * (ip (D h x)) (ff h' q)) = …
    rw [sub_sub]; simp only [← sum_sub_distrib, ← sum_add_distrib]
    --> ⊢ (if h = h' then HH h p q else 0) - ∑ x ∈ range nD, (… + (… - TA h p x * (ip (D h x)) (ff h' q))) = …
    rw [sc fun k hk => by rw [e1 hh hh' hp hk, e3 hh hh' hk, ip_comm, e1 hh' hh hq hk]]
    --> ⊢ (if h = h' then HH h p q else 0) - ∑ i ∈ range nD, ((TA h' q i * if h = h' then HG h p i else 0) + ((TA h p i * if h' = h then HG h' q i else 0) - TA h p i * if h = h' then AS h q i else 0)) = …
    by_cases k : h = h' <;> simp [k, eq_comm (a := h'), mul_sub]) β
  --> q4 : (ip (∑ h ∈ range 4, ∑ k ∈ range nB, β h k • (sy h (Hp (tb k)) - ff h k))) (∑ h ∈ range 4, ∑ k ∈ range nB, β h k • (sy h (Hp (tb k)) - ff h k)) = ∑ h ∈ range 4, quad nB (fun p q => HH h p q - ∑ k ∈ range nD, (TA h q k * HG h p k + TA h p k * (HG h q k - AS h q k))) (β h)
  simp only [smul_sub, sum_sub_distrib] at q4
  --> q4 : (ip (∑ x ∈ range 4, ∑ x_1 ∈ range nB, β x x_1 • sy x (Hp (tb x_1)) - ∑ x ∈ range 4, ∑ x_1 ∈ range nB, β x x_1 • ff x x_1)) (∑ x ∈ range 4, ∑ x_1 ∈ range nB, β x x_1 • sy x (Hp (tb x_1)) - ∑ x ∈ range 4, ∑ x_1 ∈ range nB, β x x_1 • ff x x_1) = …
  have q5 {f} (hf : Trial f) : B (Σ h ≺ 4, Σ p ≺ nB, β h p • D h (tb p)) f = ip (Σ h ≺ 4, Σ p ≺ nB, β h p • sy h (Hp (tb p))) f := by
    lin; /-> ⊢ ∑ x ∈ range 4, ∑ x_1 ∈ range nB, β x x_1 * (B (D x (tb x_1))) f = ∑ x ∈ range 4, ∑ x_1 ∈ range nB, β x x_1 * (ip (sy x (Hp (tb x_1)))) f -/ exact sc' fun h => sc fun p hp => by rw [BH h hp hf]
  have q6 : Σ h ≺ 4, Σ p ≺ nB, β h p • D h (tb p) ∈ trialS := Submodule.sum_mem _ fun h _ => comb_mem (fun p hp => D_trial E (F.1 p hp)) _
  have q7 : Σ h ≺ 4, Σ p ≺ nB, β h p * (Σ k ≺ nD, TA h p k * ip u (D h k) + Σ i ≺ nX, bd i * DS h (tb p) (bk i) * ip u (D h (bk i))) =
      ip u (Σ h ≺ 4, Σ p ≺ nB, β h p • ff h p) + X (Σ h ≺ 4, Σ p ≺ nB, β h p • D h (tb p)) u := by
    simp only [hff]; lin; rw [← sum_add_distrib]; refine sc fun h hh => ?_; rw [← sum_add_distrib]
    --> h : ℕ;  hh : h < 4
    --> ⊢ … = ∑ x ∈ range nB, (β h x * ∑ x_1 ∈ range nD, TA h x x_1 * (ip u) (D h x_1) + β h x * (X (D h (tb x))) u)
    exact sc fun p hp => by simp only [e4 hh hp, mul_add, mul_assoc]
  have q8 := sum_le_sum fun h hh => hβ h (mem_range.1 hh)
  --> q8 : ∑ i ∈ range 4, ∑ t ∈ range nB, (∑ i_1 ∈ range (t + 1), TL i t i_1 * (∑ k ∈ range nD, TA i i_1 k * (ip u) (D i k) + ∑ i_2 ∈ range nX, bd i_2 * DS i (tb i_1) (bk i_2) * (ip u) (D i (bk i_2)))) ^ 2 ≤ ∑ i ∈ range 4, (2 * ∑ i_1 ∈ range nB, β i i_1 * (∑ k ∈ range nD, TA i i_1 k * (ip u) (D i k) + ∑ i_2 ∈ range nX, bd i_2 * DS i (tb i_1) (bk i_2) * (ip u) (D i (bk i_2))) - quad nB (TQ i) (β i))
  rw [sum_sub_distrib, ← mul_sum, q7] at q8
  --> q8 : … ≤ 2 * ((ip u) (∑ h ∈ range 4, ∑ p ∈ range nB, β h p • ff h p) + (X (∑ h ∈ range 4, ∑ p ∈ range nB, β h p • D h (tb p))) u) - ∑ x ∈ range 4, quad nB (TQ x) (β x)
  unfold TQ at q8
  --> q8 : … ≤ … - ∑ x ∈ range 4, quad nB (fun p q => 2 * AS x q (tb p) - HG x p (tb q) + ∑ i ∈ range nX, bd i * (DS x (tb p) (bk i) * DS x (tb q) (bk i)) + (HH x p q - ∑ k ∈ range nD, (TA x q k * HG x p k + TA x p k * (HG x q k - AS x q k))) / dlt) (β x)
  simp only [div_eq_inv_mul _ dlt, quad_add, quad_mul, quad_sub (A := fun p q => 2 * AS _ q (tb p)), sum_add_distrib (s := range 4), sum_sub_distrib (s := range 4), ← mul_sum (range 4)] at q8
  --> q8 : … ≤ … - (2 * ∑ i ∈ range 4, quad nB (fun i_1 j => AS i j (tb i_1)) (β i) - ∑ x ∈ range 4, quad nB (fun i j => HG x i (tb j)) (β x) + ∑ x ∈ range 4, quad nB (fun i j => ∑ i_1 ∈ range nX, bd i_1 * (DS x (tb i) (bk i_1) * DS x (tb j) (bk i_1))) (β x) + dlt⁻¹ * ∑ i ∈ range 4, quad nB (fun i_1 j => HH i i_1 j - ∑ k ∈ range nD, (TA i j k * HG i i_1 k + TA i i_1 k * (HG i j k - AS i j k))) (β i))
  rw [← q1, ← q2, ← q3, ← q4] at q8
  clear q1 q2 q3 q4 q7 hβ
  generalize Σ h ≺ 4, Σ p ≺ nB, β h p • D h (tb p) = b, Σ h ≺ 4, Σ p ≺ nB, β h p • ff h p = f, Σ h ≺ 4, Σ p ≺ nB, β h p • sy h (Hp (tb p)) = H at q5 q6 q8
  --> b f H : Space → ℝ;  q5 : ∀ {f : Space → ℝ}, Trial f → (B b) f = (ip H) f;  q6 : b ∈ trialS
  --> q8 : … ≤ 2 * ((ip u) f + (X b) u) - (2 * (ip b) f - (ip H) b + (X b) b + dlt⁻¹ * (ip (H - f)) (H - f))
  obtain ⟨r, rfl⟩ : ∃ r, H = r + f := ⟨H - f, by simp⟩
  rw [add_sub_cancel_right] at q8
  --> q8 : … ≤ 2 * ((ip u) f + (X b) u) - (… + dlt⁻¹ * (ip r) r)
  have tw : Trial (u - b) := trialS.sub_mem hu.trial q6
  have c1 := crude P E C tw
  --> c1 : dlt * (ip (u - b)) (u - b) ≤ (kap * ((∫ (r : Space), gradSq (u - b) r) / 2) + ∫ (r : Space), VG r * (u - b) r ^ 2) + ∑ h ∈ range 4, ∑ i ∈ range nX, bd i * ((ip (u - b)) (D h (bk i)) * (ip (u - b)) (D h (bk i)))
  rw [← Bd _ tw, ← hX] at c1
  --> c1 : dlt * (ip (u - b)) (u - b) ≤ (B (u - b)) (u - b) + (X (u - b)) (u - b)
  have c2 : 0 ≤ dlt⁻¹ * ip r r + 2 * ip r (u - b) + dlt * ip (u - b) (u - b) := by
    generalize u - b = w
    --> w : Space → ℝ  ⊢ 0 ≤ dlt⁻¹ * (ip r) r + 2 * (ip r) w + dlt * (ip w) w
    refine (div_nonneg (ip_nonneg (r + dlt • w)) d0.le).trans_eq ?_
    --> ⊢ (ip (r + dlt • w)) (r + dlt • w) / dlt = dlt⁻¹ * (ip r) r + 2 * (ip r) w + dlt * (ip w) w
    lin; rw [ip_comm w r]; field_simp; /-> ⊢ (ip r) r + dlt * (ip r) w + dlt * ((ip r) w + dlt * (ip w) w) = (ip r) r + dlt * (ip r) w * 2 + dlt ^ 2 * (ip w) w -/ ring
  have Xs : X u b = X b u := by simp only [hX, mul_comm]
  have c3 : (1 - kap - 8 * Σ a ≺ 6, hy a) * ((∫ r, gradSq u r) / 2) + B u u ≤ form₁ v1 u u := by
    rw [Bd u hu.trial, form₁_self (v1_weight P) hu.trial]
    --> ⊢ … + (kap * ((∫ (r : Space), gradSq u r) / 2) + ∫ (r : Space), VG r * u r ^ 2) ≤ (∫ (x : Space), gradSq u x) / 2 + ∫ (x : Space), v1 x * u x ^ 2
    simp only [v1, sub_mul (VG _), sum_mul, mul_assoc (hy _)]
    --> ⊢ … ≤ (∫ (r : Space), gradSq u r) / 2 + ∫ (x : Space), VG x * u x ^ 2 - ∑ x_1 ∈ range 6, hy x_1 * (1 / ‖x - NP x_1‖ ^ 2 * u x ^ 2)
    generalize VG = V' at V
    --> V' : Space → ℝ;  V : Slow V'
    --> ⊢ … + (… + ∫ (r : Space), V' r * u r ^ 2) ≤ (∫ (r : Space), gradSq u r) / 2 + ∫ (x : Space), V' x * u x ^ 2 - …
    rw [integral_sub (by fun_prop) (integrable_finsetSum _ fun _ _ => by fun_prop), integral_finsetSum _ fun _ _ => by fun_prop]
    --> ⊢ … ≤ (∫ (r : Space), gradSq u r) / 2 + ((∫ (a : Space), V' a * u a ^ 2) - ∑ i ∈ range 6, ∫ (a : Space), hy i * (1 / ‖a - NP i‖ ^ 2 * u a ^ 2))
    have := sum_le_sum fun a ha => mul_le_mul_of_nonneg_left (hardy hu (NP a)) (hy_pos P (mem_range.1 ha)).le
    --> this : ∑ i ∈ range 6, hy i * ∫ (x : Space), 1 / ‖x - NP i‖ ^ 2 * u x ^ 2 ≤ ∑ i ∈ range 6, hy i * (4 * ∫ (x : Space), gradSq u x)
    simp only [integral_const_mul, ← sum_mul] at this ⊢; /-> this : … ≤ (∑ i ∈ range 6, hy i) * (4 * ∫ (x : Space), gradSq u x)  ⊢ … ≤ (∫ (r : Space), gradSq u r) / 2 + ((∫ (a : Space), V' a * u a ^ 2) - ∑ x ∈ range 6, hy x * ∫ (a : Space), 1 / ‖a - NP x‖ ^ 2 * u a ^ 2) -/ linarith only [this]
  have c4 := q5 hu.trial
  --> c4 : (B b) u = (ip (r + f)) u
  have c5 := q5 q6
  --> c5 : (B b) b = (ip (r + f)) b
  rw [sum_sub_distrib, ← hX]
  --> ⊢ … + (∑ x ∈ range 4, ∑ t ∈ range nB, (∑ p ∈ range (t + 1), TL x t p * (∑ k ∈ range nD, TA x p k * (ip u) (D x k) + ∑ i ∈ range nX, bd i * DS x (tb p) (bk i) * (ip u) (D x (bk i)))) ^ 2 - (X u) u) ≤ form₁ v1 u u
  simp only [map_sub, map_add, LinearMap.sub_apply, LinearMap.add_apply] at c1 c2 c4 c5 q8
  --> c1 : dlt * ((ip u) u - (ip b) u - ((ip u) b - (ip b) b)) ≤ (B u) u - (B b) u - ((B u) b - (B b) b) + ((X u) u - (X b) u - ((X u) b - (X b) b))
  --> c2 : 0 ≤ dlt⁻¹ * (ip r) r + 2 * ((ip r) u - (ip r) b) + dlt * ((ip u) u - (ip b) u - ((ip u) b - (ip b) b))
  --> c4 : (B b) u = (ip r) u + (ip f) u;  c5 : (B b) b = (ip r) b + (ip f) b
  --> q8 : … ≤ 2 * ((ip u) f + (X b) u) - (2 * (ip b) f - ((ip r) b + (ip f) b) + (X b) b + dlt⁻¹ * (ip r) r)
  linarith only [c1, c2, c3, c4, c5, q8, Xs, Bs u b, ip_comm u f, ip_comm b f]
end S
end
end

-- Module Low
def Low.Facts : Prop :=
  ((0 : ℝ) ≤ Numerics.«eps») ∧
  (∀ «p» : ℕ, «p» < (Numerics.«nM») → (∀ «q» : ℕ, «q» < (Numerics.«nM») → (((Numerics.«ir» «p») = (Numerics.«ir» «q»)) ∨ ((Numerics.«Y1» «p» «q») = (0 : ℝ))))) ∧
  (∀ «h» : ℕ, «h» < (4 : ℕ) → (Numerics.psd ((Numerics.«nD») + (Numerics.«nF»)) fun «i» «j» : ℕ => (if («i» < (Numerics.«nD»)) then (if («j» < (Numerics.«nD»)) then (Numerics.«one» «h» «i» «j») else (Numerics.«OC» «h» «i» («j» - (Numerics.«nD»)))) else (if («j» < (Numerics.«nD»)) then (Numerics.«OC» «h» «j» («i» - (Numerics.«nD»))) else (Numerics.«GG» «h» («i» - (Numerics.«nD»)) («j» - (Numerics.«nD»))))))) ∧
  True
section
noncomputable section
namespace S
open Finset Numerics QM TensorProduct
def One (O : ℕ → ℕ → Fn) (B : Bil Fn) : ℝ := Σ h ≺ 4, (Σ p ≺ nM, Σ q ≺ nM, Y1 p q * B (mh h p) (mh h q) + 2 * Σ k ≺ nF, Σ i ≺ 12, sing i k * B (mh h i) (Ou h k)
  - (1 + eta) * (1 + 1 / nu) * Σ k ≺ nF, Σ l ≺ nF, Pen h k l * B (Qy h k) (Qy h l) - Σ k ≺ nF, Σ l ≺ nF, GG h k l * B (O h k) (O h l))
variable (V : Pot.Facts) (E : Dict.Facts) (C : Cell.Facts) (G : Stage.Facts) (M : Mode.Facts) (P : Pair.Facts) (F : Low.Facts)
include V E C G M P F
theorem one_body {O : ℕ → ℕ → Fn} (hO : ∀ h < 4, ∀ k < nF, Ou h k = Σ l ≺ nF, GG h k l • O h l) (u : Fn) (hu : Test u) : 0 ≤ form₁ v1 u u + One O (sqB (ip u)) := by
  obtain ⟨x, hx, kin⟩ := kin_coords E hu
  --> x : ℕ → ℕ → ℝ;  hx : ∀ h < 4, ∀ k < nD, (ip u) (D h k) = ∑ j ∈ range nD, DC h k j * x h j
  --> kin : ∑ h ∈ range 4, quad nD (DC h) (x h) ≤ (∫ (r : Space), gradSq u r) / 2
  refine le_trans ?_ (add_le_add ((add_le_add (mul_le_mul_of_nonneg_left kin F.1) le_rfl).trans (stage V E C G hu)) le_rfl)
  --> ⊢ 0 ≤ eps * ∑ h ∈ range 4, quad nD (DC h) (x h) + ∑ h ∈ range 4, (∑ t ∈ range nB, (∑ p ∈ range (t + 1), TL h t p * (∑ k ∈ range nD, TA h p k * (ip u) (D h k) + ∑ i ∈ range nX, bd i * DS h (tb p) (bk i) * (ip u) (D h (bk i)))) ^ 2 - ∑ i ∈ range nX, bd i * ((ip u) (D h (bk i)) * (ip u) (D h (bk i)))) + One O (sqB (ip u))
  rw [One, mul_sum, ← sum_add_distrib, ← sum_add_distrib]; refine sum_nonneg fun h hh => ?_
  --> h : ℕ;  hh : h ∈ range 4
  --> ⊢ 0 ≤ eps * quad nD (DC h) (x h) + … + (∑ p ∈ range nM, ∑ q ∈ range nM, Y1 p q * ((sqB (ip u)) (mh h p)) (mh h q) + 2 * ∑ k ∈ range nF, ∑ i ∈ range 12, sing i k * ((sqB (ip u)) (mh h i)) (Ou h k) - (1 + eta) * (1 + 1 / nu) * ∑ k ∈ range nF, ∑ l ∈ range nF, Pen h k l * ((sqB (ip u)) (Qy h k)) (Qy h l) - ∑ k ∈ range nF, ∑ l ∈ range nF, GG h k l * ((sqB (ip u)) (O h k)) (O h l))
  rw [mem_range] at hh
  --> hh : h < 4
  have le := psd_schur (A := one h) (B := GG h) (C := OC h) (F.2.2.1 h hh) (x h) fun l => ip u (O h l)
  --> le : 2 * ∑ i ∈ range nD, ∑ j ∈ range nF, x h i * OC h i j * (ip u) (O h j) ≤ quad nD (one h) (x h) + quad nF (GG h) fun l => (ip u) (O h l)
  replace hx := hx h hh; clear kin
  --> hx : ∀ k < nD, (ip u) (D h k) = ∑ j ∈ range nD, DC h k j * x h j
  generalize x h = x, ip u = l at *
  --> x : ℕ → ℝ;  l : (Space → ℝ) →ₗ[ℝ] ℝ
  --> le : 2 * ∑ i ∈ range nD, ∑ j ∈ range nF, x i * OC h i j * l (O h j) ≤ quad nD (one h) x + quad nF (GG h) fun l_1 => l (O h l_1)
  --> hx : ∀ k < nD, l (D h k) = ∑ j ∈ range nD, DC h k j * x j  ⊢ (long)
  obtain ⟨L, hL⟩ : ∃ L : (ℕ → ℝ) → ℝ, ∀ f, L f = Σ j ≺ nD, f j * x j := ⟨_, fun _ => rfl⟩
  have Ls (n) (c : ℕ → ℝ) (f : ℕ → ℕ → ℝ) : (L fun j => Σ k ≺ n, c k * f j k) = Σ k ≺ n, c k * L fun j => f j k := by simp only [hL]; /-> ⊢ ∑ j ∈ range nD, (∑ k ∈ range n, c k * f j k) * x j = ∑ x_1 ∈ range n, c x_1 * ∑ j ∈ range nD, f j x_1 * x j -/ sums
  have La (f g : ℕ → ℝ) : (L fun j => f j + g j) = L f + L g := by simp only [hL, add_mul, sum_add_distrib]
  have Lb (f g : ℕ → ℝ) : (L fun j => f j - g j) = L f - L g := by simp only [hL, sub_mul, sum_sub_distrib]
  have Lm (c) (f : ℕ → ℝ) : (L fun j => c * f j) = c * L f := by simp only [hL]; /-> ⊢ ∑ j ∈ range nD, c * f j * x j = c * ∑ j ∈ range nD, f j * x j -/ sums
  have Lq (n) (f g : ℕ → ℕ → ℝ) : quad nD (fun i j => Σ k ≺ n, f i k * g j k) x = Σ k ≺ n, (L fun j => f j k) * L fun j => g j k := by simp only [hL, quad]; /-> ⊢ ∑ x_1 ∈ range nD, ∑ x_2 ∈ range nD, (x x_1 * ∑ k ∈ range n, f x_1 k * g x_2 k) * x x_2 = ∑ x_1 ∈ range n, (∑ j ∈ range nD, f j x_1 * x j) * ∑ j ∈ range nD, g j x_1 * x j -/ sums
  have d (k) (hk : k < nD) : (L fun j => DCt h j k) = l (D h k) := (hL _).trans (hx k hk).symm
  have m (p) (hp : p < nM) : (L fun j => MC h j p) = l (mh h p) := by
    unfold MC mh; split_ifs with e
    --> e : h = ir p  ⊢ (L fun j => ∑ k ∈ range nD, mc p k * DCt h j k) = l (1 • md p)
    · rw [Ls, one_smul, md_eq M hp, ← e]; lin; /-> ⊢ (∑ k ∈ range nD, mc p k * L fun j => DCt h j k) = ∑ x ∈ range nD, mc p x * l (D h x) -/ exact sc fun k hk => by rw [d k hk]
    --> e : ¬h = ir p  ⊢ (L fun j => 0) = l (0 • md p)
    · simp [hL]
  have o (k) (hk : k < nF) : (L fun j => OC h j k) = l (Ou h k) := by
    unfold OC Ou In; rw [Lb, Ls, d k (hk.trans_le P.1.2.1), sc fun p hp => by rw [m p hp]]; /-> ⊢ l (D h k) - ∑ i ∈ range nM, inz k i * l (mh h i) = l (D h k - ∑ p ∈ range nM, inz k p • mh h p) -/ lin
  have q (k) (hk : k < nF) : (L fun j => QC h j k) = l (Qy h k) := by
    unfold QC Qy; rw [La, Lm, Ls, d k (hk.trans_le P.1.2.1), sc fun p hp => by rw [m p hp]]; /-> ⊢ 1 / 2 * l (D h k) + ∑ i ∈ range nM, qy k i * l (mh h i) = l ((1 / 2) • D h k + ∑ p ∈ range nM, qy k p • mh h p) -/ lin
  have b (i) (hi : i < nX) : (L fun j => BC h j i) = bd i * l (D h (bk i)) := by unfold BC; /-> ⊢ (L fun j => bd i * DCt h j (bk i)) = bd i * l (D h (bk i)) -/ rw [Lm, d _ (C.1.2.2 i hi).1]
  have f (t) : (L fun j => FC h j t) = Σ p ≺ t + 1, TL h t p * (Σ k ≺ nD, TA h p k * l (D h k) + Σ i ≺ nX, bd i * DS h (tb p) (bk i) * l (D h (bk i))) := by
    unfold FC; rw [Ls]; refine sc' fun p => ?_; unfold AC; rw [La, Ls, Ls]; congr 2
    --> p : ℕ  ⊢ (∑ k ∈ range nD, TA h p k * L fun j => DCt h j k) = ∑ k ∈ range nD, TA h p k * l (D h k)
    · exact sc fun k hk => by rw [d k hk]
    --> p : ℕ  ⊢ (∑ k ∈ range nX, DS h (tb p) (bk k) * L fun j => BC h j k) = …
    · exact sc fun k hk => by rw [b k hk]; /-> k : ℕ;  hk : k < nX  ⊢ DS h (tb p) (bk k) * (bd k * l (D h (bk k))) = bd k * DS h (tb p) (bk k) * l (D h (bk k)) -/ ring
  have ns (i j) : NS h (max i j) (min i j) = ns0 h i j := lower (by
    --> i j : ℕ  ⊢ ns0 h j i = ns0 h i j
    unfold ns0 BC PQ; refine congrArg₂ _ (congrArg₂ _ (by sumperm) (by sumperm)) (congrArg _ ?_)
    --> ⊢ ∑ k ∈ range nF, QC h j k * ∑ l ∈ range nF, Pen h k l * QC h i l = ∑ k ∈ range nF, QC h i k * ∑ l ∈ range nF, Pen h k l * QC h j l
    simp only [mul_sum]; /-> ⊢ ∑ x ∈ range nF, ∑ i_1 ∈ range nF, QC h j x * (Pen h x i_1 * QC h i i_1) = ∑ x ∈ range nF, ∑ i_1 ∈ range nF, QC h i x * (Pen h x i_1 * QC h j i_1) -/ exact pull2 (sc' fun k => sc' fun l => by rw [Pen_comm]; ring))
  unfold one at le; simp only [ns, ns0, quad_add, quad_sub, quad_mul] at le
  --> le : … ≤ eps * quad nD (DC h) x + (quad nD (fun i j => ∑ t ∈ range nB, FC h i t * FC h j t) x - quad nD (fun i j => ∑ t ∈ range nX, DCt h i (bk t) * BC h j t) x - (1 + eta) * (1 + 1 / nu) * quad nD (fun i j => ∑ k ∈ range nF, QC h i k * PQ h j k) x) + quad nD (fun i j => ∑ p ∈ range nM, MC h i p * YM h j p) x + 2 * quad nD (fun i j => ∑ p ∈ range 12, MC h i p * SC h j p) x + …
  --> ⊢ (long)
  rw [Lq, Lq, Lq, Lq, Lq] at le
  --> le : … ≤ ((eps * quad nD (DC h) x + (((∑ k ∈ range nB, (L fun j => FC h j k) * L fun j => FC h j k) - ∑ k ∈ range nX, (L fun j => DCt h j (bk k)) * L fun j => BC h j k) - (1 + eta) * (1 + 1 / nu) * ∑ k ∈ range nF, (L fun j => QC h j k) * L fun j => PQ h j k) + ∑ k ∈ range nM, (L fun j => MC h j k) * L fun j => YM h j k) + 2 * ∑ k ∈ range 12, (L fun j => MC h j k) * L fun j => SC h j k) + …
  --> ⊢ (long)
  have e1 : Σ i ≺ nD, Σ k ≺ nF, x i * OC h i k * l (O h k) = Σ k ≺ nF, Σ j ≺ nF, GG h k j * (l (O h k) * l (O h j)) := pull2 (sc fun k hk => by
    --> k : ℕ;  hk : k < nF
    --> ⊢ ∑ a ∈ range nD, x a * OC h a k * l (O h k) = ∑ j ∈ range nF, GG h k j * (l (O h k) * l (O h j))
    trans (L fun j => OC h j k) * l (O h k)
    --> ⊢ ∑ a ∈ range nD, x a * OC h a k * l (O h k) = (L fun j => OC h j k) * l (O h k)
    · rw [hL]; /-> ⊢ ∑ a ∈ range nD, x a * OC h a k * l (O h k) = (∑ j ∈ range nD, OC h j k * x j) * l (O h k) -/ sums
    --> ⊢ (L fun j => OC h j k) * l (O h k) = ∑ j ∈ range nF, GG h k j * (l (O h k) * l (O h j))
    · rw [o k hk, hO h hh k hk]; lin; /-> ⊢ (∑ x ∈ range nF, GG h k x * l (O h x)) * l (O h k) = ∑ j ∈ range nF, GG h k j * (l (O h k) * l (O h j)) -/ sums)
  have e2 : quad nF (GG h) (fun k => l (O h k)) = Σ k ≺ nF, Σ j ≺ nF, GG h k j * (l (O h k) * l (O h j)) := by unfold quad; /-> ⊢ ∑ i ∈ range nF, ∑ j ∈ range nF, (fun k => l (O h k)) i * GG h i j * (fun k => l (O h k)) j = … -/ sumperm
  have e3 : Σ i ≺ nX, (L fun j => DCt h j (bk i)) * (L fun j => BC h j i) = Σ i ≺ nX, bd i * (l (D h (bk i)) * l (D h (bk i))) := sc fun i hi => by rw [b i hi, d _ (C.1.2.2 i hi).1]; /-> i : ℕ;  hi : i < nX  ⊢ l (D h (bk i)) * (bd i * l (D h (bk i))) = bd i * (l (D h (bk i)) * l (D h (bk i))) -/ ring
  have e4 : Σ k ≺ nF, (L fun j => QC h j k) * (L fun j => PQ h j k) = Σ k ≺ nF, Σ j ≺ nF, Pen h k j * (l (Qy h k) * l (Qy h j)) := sc fun k hk => by
    --> k : ℕ;  hk : k < nF
    --> ⊢ ((L fun j => QC h j k) * L fun j => PQ h j k) = ∑ j ∈ range nF, Pen h k j * (l (Qy h k) * l (Qy h j))
    unfold PQ; rw [Ls, q k hk, sc fun j hj => by rw [q j hj]]; /-> ⊢ l (Qy h k) * ∑ i ∈ range nF, Pen h k i * l (Qy h i) = ∑ j ∈ range nF, Pen h k j * (l (Qy h k) * l (Qy h j)) -/ sums
  have e5 : Σ k ≺ nM, (L fun j => MC h j k) * (L fun j => YM h j k) = Σ k ≺ nM, Σ j ≺ nM, Y1 k j * (l (mh h k) * l (mh h j)) := sc fun k hk => by
    --> k : ℕ;  hk : k < nM
    --> ⊢ ((L fun j => MC h j k) * L fun j => YM h j k) = ∑ j ∈ range nM, Y1 k j * (l (mh h k) * l (mh h j))
    unfold YM; rw [Ls, m k hk, sc fun j hj => by rw [m j hj]]; /-> ⊢ l (mh h k) * ∑ i ∈ range nM, Y1 k i * l (mh h i) = ∑ j ∈ range nM, Y1 k j * (l (mh h k) * l (mh h j)) -/ sums
  have e6 : Σ k ≺ 12, (L fun j => MC h j k) * (L fun j => SC h j k) = Σ k ≺ nF, Σ i ≺ 12, sing i k * (l (mh h i) * l (Ou h k)) := (pull2 (sc fun k hk => by
    --> k : ℕ;  hk : k < 12
    --> ⊢ ∑ a ∈ range nF, sing k a * (l (mh h k) * l (Ou h a)) = (L fun j => MC h j k) * L fun j => SC h j k
    symm; unfold SC; rw [Ls, m k (hk.trans_le M.1.1), sc fun j hj => by rw [o j hj]]; sums)).symm
  rw [e1, e2, e3, e4, e5, e6] at le
  simp only [f] at le; simp only [sqB_apply, sq]; linarith only [le]

theorem lower_bound (K : Ker.Facts) (T : Tail.Facts) (Q : Sdp.Facts) : Eons + Esdp ≤ quantity := by
  refine (regular_molecule 24 12 nuclei).le_groundEnergy_iff_states.2 fun ψ ⟨s1, s2, hP, hn⟩ => ?_
  --> ψ : (Fin 24 → Space) → ℝ;  x✝ : (molecule 24 12 nuclei).IsState ψ;  s1 : ContDiff ℝ (↑⊤) ψ
  --> s2 : HasCompactSupport ψ;  hP : (molecule 24 12 nuclei).Allowed ψ
  --> hn : ∫ (x : Fin 24 → Space), ψ x ^ 2 = 1  ⊢ Eons + Esdp ≤ (molecule 24 12 nuclei).energy ψ
  have hψ : Test ψ := ⟨s1, s2⟩
  obtain ⟨Z, l1, l2⟩ := lifts hψ hP hn
  --> Z : St
  --> l1 : ∀ (v : Space → ℝ) (Φ : Bil (Space → ℝ) → ℝ), Weight v → FinR Φ → (∀ (u : Space → ℝ), Test u → 0 ≤ form₁ v u u + Φ (sqB (ip u))) → 0 ≤ ∑ i, ((∫ (x : Config 24), gradSqOf i ψ x) / 2 + ∫ (x : Config 24), v (x i) * ψ x ^ 2) + Φ Z.γ
  --> l2 : ∀ (w : Config 2 → ℝ) (Φ : Bil Fn2 → ℝ), Weight w → FinR Φ → (∀ (u : Config 2 → ℝ) (hu : Test u), Φ (sqB (el2 hu)) ≤ ∫ (y : Config 2), w y * u y ^ 2) → Φ Z.Γ ≤ ∑ i, ∑ j < i, ((∫ (x : Config 24), w ![x i, x j] * ψ x ^ 2) + ∫ (x : Config 24), w ![x j, x i] * ψ x ^ 2)
  choose! O hO using fun h (hh : h < 4) => exists_inv (definite (A := GG h) (d := fun _ => 0.1 ^ 25) (fun _ _ => by positivity) (T.2.1 h hh)) Fn (Ou h)
  --> O : ℕ → ℕ → Space → ℝ;  hO : ∀ h < 4, ∀ i < nF, Ou h i = ∑ j ∈ range nF, GG h i j • O h j
  have a1 := l1 v1 (One O) (v1_weight V) (by unfold One; finr) (one_body V E C G M P F hO)
  --> a1 : 0 ≤ ∑ i, ((∫ (x : Config 24), gradSqOf i ψ x) / 2 + ∫ (x : Config 24), v1 (x i) * ψ x ^ 2) + One O Z.γ
  have a2 := l2 (fun r => vs ‖r 0 - r 1‖) BZ (vs_weight 0 1) (by unfold BZ; finr) fun u hu => baz2 E K P hu
  --> a2 : BZ Z.Γ ≤ ∑ i, ∑ j < i, ((∫ (x : Config 24), vs ‖![x i, x j] 0 - ![x i, x j] 1‖ * ψ x ^ 2) + ∫ (x : Config 24), vs ‖![x j, x i] 0 - ![x j, x i] 1‖ * ψ x ^ 2)
  have e (i j : Fin 24) : (∫ x : Config 24, vs ‖x i - x j‖ * ψ x ^ 2) + ∫ x : Config 24, vs ‖x j - x i‖ * ψ x ^ 2 = 2 * ∫ x : Config 24, vs ‖x i - x j‖ * ψ x ^ 2 := by
    rw [two_mul]; congr 2; ext x; /-> x : Config 24  ⊢ vs ‖x j - x i‖ * ψ x ^ 2 = vs ‖x i - x j‖ * ψ x ^ 2 -/ rw [norm_sub_rev]
  simp only [Matrix.cons_val, e, ← mul_sum] at a2
  --> a2 : BZ Z.Γ ≤ 2 * ∑ i, ∑ i_1 < i, ∫ (x : Config 24), vs ‖x i - x i_1‖ * ψ x ^ 2
  have a3 := energy_ge V hψ hn
  --> a3 : Eons + ∑ i, ((∫ (x : Config 24), gradSqOf i ψ x) / 2 + ∫ (x : Config 24), v1 (x i) * ψ x ^ 2) + ∑ i, ∑ j < i, ∫ (x : Config 24), vs ‖x i - x j‖ * ψ x ^ 2 ≤ (molecule 24 12 nuclei).energy ψ
  have a4 := sum_le_sum fun h hh => Z.cubicG (n := nF) (G := GG h) (fun x => le_trans (by rw [quad_diagonal fun _ => 0.1 ^ 25]; positivity) (quad_le (T.2.1 h (mem_range.1 hh)) x))
    (GG_comm h) (md_on12 E M) T.1.2.1 T.1.2.2 T.1.1 T.2.2.2.2.1.1 (fQ Qf h) (fQ Qy h) (UT h) (Ou h) (O h) (hO h (mem_range.1 hh))
  simp only [tail_d Z E M, St.BQ, St.B1, St.B2, mul_add (GG _ _ _), mul_left_comm (GG _ _ _) (1 + _)] at a4
  have c := tail_c Z P T
  --> c : ∑ x ∈ range (2 * nP), Lx Z Ou Qf x + ∑ x ∈ range (2 * nP), Lx Z Ou Pf x = ∑ h ∈ range 4, ∑ k ∈ range nF, (∑ i ∈ range 12, ∑ j ∈ range 12, (Z.Γ (Ou h k ⊗ₜ[ℝ] fQ Qf h k i j)) (md i ⊗ₜ[ℝ] md j) + ∑ x ∈ St.T3, UT h k x * (Z.Γ (Ou h k ⊗ₜ[ℝ] md x.2.2)) (md x.1 ⊗ₜ[ℝ] md x.2.1))
  simp only [sum_add_distrib, ← mul_sum (range 4), ← mul_sum _ _ (1 + nu), ← mul_sum _ _ (1 + 1 / nu)] at a4 c
  --> c : … = ∑ x ∈ range 4, ∑ x_1 ∈ range nF, ∑ i ∈ range 12, ∑ j ∈ range 12, (Z.Γ (Ou x x_1 ⊗ₜ[ℝ] fQ Qf x x_1 i j)) (md i ⊗ₜ[ℝ] md j) + ∑ x ∈ range 4, ∑ x_1 ∈ range nF, ∑ x_2 ∈ St.T3, UT x x_1 x_2 * (Z.Γ (Ou x x_1 ⊗ₜ[ℝ] md x_2.2.2)) (md x_2.1 ⊗ₜ[ℝ] md x_2.2.1)
  rw [tail_g Z P T, tail_h Z E M, tail_i Z T] at a4
  simp only [One, BZ, sum_add_distrib (s := range 4), sum_sub_distrib (s := range 4), ← mul_sum (range 4)] at a1 a2
  --> a1 : 0 ≤ … + (∑ x ∈ range 4, ∑ p ∈ range nM, ∑ q ∈ range nM, Y1 p q * (Z.γ (mh x p)) (mh x q) + 2 * ∑ i ∈ range 4, ∑ k ∈ range nF, ∑ i_1 ∈ range 12, sing i_1 k * (Z.γ (mh i i_1)) (Ou i k) - (1 + eta) * (1 + 1 / nu) * ∑ i ∈ range 4, ∑ k ∈ range nF, ∑ l ∈ range nF, Pen i k l * (Z.γ (Qy i k)) (Qy i l) - ∑ x ∈ range 4, ∑ k ∈ range nF, ∑ l ∈ range nF, GG x k l * (Z.γ (O x k)) (O x l))
  --> a2 : 2 * ∑ i ∈ range 4, ∑ x ∈ range (2 * nP), (Z.Γ (PF i x)) (TT i x) - ∑ x ∈ range 4, ∑ x_1 ∈ range (2 * nP), ∑ y ∈ range (2 * nP), PhiR x x_1 y * (Z.Γ (TT x x_1)) (TT x y) + 1 / 2 * ∑ i ∈ range 4, ∑ s ∈ range 2, ∑ t ∈ range nA, (Z.Γ (ZZ i s t)) (ZZ i s t) ≤ …
  have y : Σ h ≺ 4, Σ p ≺ nM, Σ q ≺ nM, Y1 p q * Z.γ (mh h p) (mh h q) = S2 Y1 (g2 Z) := pull2 (sc fun p hp => pull2 (sc fun q hq => by
    --> p : ℕ;  hp : p < nM;  q : ℕ;  hq : q < nM
    --> ⊢ ∑ a ∈ range 4, Y1 p q * (Z.γ (mh a p)) (mh a q) = Y1 p q * g2 Z p q
    rw [pick (ir_lt p) fun b _ h => by simp [mh, h]]
    --> ⊢ Y1 p q * (Z.γ (mh (ir p) p)) (mh (ir p) q) = Y1 p q * g2 Z p q
    rcases F.2.1 p hp q hq with e | e <;> simp [e, mh, g2]))
  linarith only [y, a1, a2, a3, a4, tail_a Z M, tail_b Z, c, tail_f Z E M P T, sdp Z E M Q T.2.2.2.2.1.2]
end S
end
end

-- Module Up
def Up.Facts : Prop :=
  (∀ «p» : ℕ, «p» < (Numerics.«nU») → (((0 : ℝ) < (Numerics.«ua» «p»)) ∧ (∀ «g» : ℕ, «g» < (4 : ℕ) → (((Numerics.«uperm» «g» «p») < (Numerics.«nU»)) ∧ (((Numerics.«ua» (Numerics.«uperm» «g» «p»)) = (Numerics.«ua» «p»)) ∧ (((Numerics.«ux» (Numerics.«uperm» «g» «p»)) = … (the rest restates the numerics in Lean)
section
noncomputable section
namespace S
open Finset Numerics QM Real
def ub (p : ℕ) : Fn := gs (ua p) (ux p) (uy p) (uz p)
def rep (f g : Fn) : ℝ := ∫ y, ∫ z, f y * g z / ‖y - z‖
def vn (y : Space) : ℝ := -(nuclei.map fun n => n.1 / ‖y - n.2‖).sum
variable (F : Up.Facts) {p q r s : ℕ}
include F
theorem ub_trial (hp : p < nU) : Trial (ub p) := gs_trial (F.1 p hp).1
theorem UP_pos (hp : p < nU) (hq : q < nU) : 0 < UP p q 4 := add_pos (F.1 p hp).1 (F.1 q hq).1
theorem ub_mul (hp : p < nU) (hq : q < nU) (x) : ub p x * ub q x = UP p q 0 * gs (UP p q 4) (UP p q 1) (UP p q 2) (UP p q 3) x := gs_mul (UP_pos F hp hq) x
theorem eri_eq (hp : p < nU) (hq : q < nU) (hr : r < nU) (hs : s < nU) : rep (ub p * ub q) (ub r * ub s) = eri p q r s := by
  have e0 {p q r s} (hp : p < nU) (hq : q < nU) (hr : r < nU) (hs : s < nU) : eri0 p q r s = rep (ub p * ub q) (ub r * ub s) := by
    rw [eri0, ← int_coul (UP_pos F hp hq) (UP_pos F hr hs), rep]; simp only [← integral_const_mul, Pi.mul_apply, ub_mul F hp hq, ub_mul F hr hs]
    --> ⊢ ∫ (a : Space) (a_1 : Space), UP p q 0 * UP r s 0 * (gs (UP p q 4) (UP p q 1) (UP p q 2) (UP p q 3) a * gs (UP r s 4) (UP r s 1) (UP r s 2) (UP r s 3) a_1 / ‖a - a_1‖) = ∫ (y : Space) (z : Space), UP p q 0 * gs (UP p q 4) (UP p q 1) (UP p q 2) (UP p q 3) y * (UP r s 0 * gs (UP r s 4) (UP r s 1) (UP r s 2) (UP r s 3) z) / ‖y - z‖
    congr 1; ext x; congr 1; ext y; /-> x y : Space  ⊢ UP p q 0 * UP r s 0 * (gs (UP p q 4) (UP p q 1) (UP p q 2) (UP p q 3) x * gs (UP r s 4) (UP r s 1) (UP r s 2) (UP r s 3) y / ‖x - y‖) = UP p q 0 * gs (UP p q 4) (UP p q 1) (UP p q 2) (UP p q 3) x * (UP r s 0 * gs (UP r s 4) (UP r s 1) (UP r s 2) (UP r s 3) y) / ‖x - y‖ -/ ring
  have d {p q} (hp : p < nU) (hq : q < nU) : u1 (upair p q) < nU ∧ u2 (upair p q) < nU ∧ ub (u1 (upair p q)) * ub (u2 (upair p q)) = ub p * ub q := by
    rcases (F.2.1 p hp q hq).1 with e | e <;> rw [e.1, e.2]; /-> e : u1 (upair p q) = p ∧ u2 (upair p q) = q  ⊢ p < nU ∧ q < nU ∧ ub p * ub q = ub p * ub q -/ exacts [⟨hp, hq, rfl⟩, ⟨hq, hp, mul_comm _ _⟩]
  have e1 {p q r s} (hp : p < nU) (hq : q < nU) (hr : r < nU) (hs : s < nU) (h : urep r s ≤ urep p q) : eri1 p q r s = rep (ub p * ub q) (ub r * ub s) := by
    obtain ⟨-, hg, e, -⟩ := F.2.1 p hp q hq
    --> hg : ugr p q < 4;  e : uof (urep p q) = upair (uperm (ugr p q) p) (uperm (ugr p q) q)
    rw [eri1, UE, (F.2.1 r hr s hs).2.2.2 _ hg, if_pos h, e]
    --> ⊢ eri0 (u1 (upair (uperm (ugr p q) p) (uperm (ugr p q) q))) (u2 (upair (uperm (ugr p q) p) (uperm (ugr p q) q))) (u1 (upair (uperm (ugr p q) r) (uperm (ugr p q) s))) (u2 (upair (uperm (ugr p q) r) (uperm (ugr p q) s))) = rep (ub p * ub q) (ub r * ub s)
    generalize ugr p q = g at hg
    --> g : ℕ;  hg : g < 4
    --> ⊢ eri0 (u1 (upair (uperm g p) (uperm g q))) (u2 (upair (uperm g p) (uperm g q))) (u1 (upair (uperm g r) (uperm g s))) (u2 (upair (uperm g r) (uperm g s))) = rep (ub p * ub q) (ub r * ub s)
    have k {p} (hp : p < nU) := (F.1 p hp).2 g hg
    --> k : ∀ {p : ℕ}, p < nU → uperm g p < nU ∧ ua (uperm g p) = ua p ∧ ux (uperm g p) = chi 1 g * ux p ∧ uy (uperm g p) = chi 2 g * uy p ∧ uz (uperm g p) = uz p
    have m {p} (hp : p < nU) (x) : ub (uperm g p) x = ub p (rf g x) := by simp only [ub, gs_rf, (k hp).2]
    have a := d (k hp).1 (k hq).1
    --> a : u1 (upair (uperm g p) (uperm g q)) < nU ∧ u2 (upair (uperm g p) (uperm g q)) < nU ∧ ub (u1 (upair (uperm g p) (uperm g q))) * ub (u2 (upair (uperm g p) (uperm g q))) = ub (uperm g p) * ub (uperm g q)
    have b := d (k hr).1 (k hs).1
    --> b : u1 (upair (uperm g r) (uperm g s)) < nU ∧ u2 (upair (uperm g r) (uperm g s)) < nU ∧ ub (u1 (upair (uperm g r) (uperm g s))) * ub (u2 (upair (uperm g r) (uperm g s))) = ub (uperm g r) * ub (uperm g s)
    rw [e0 a.1 a.2.1 b.1 b.2.1, a.2.2, b.2.2]; symm
    --> ⊢ rep (ub p * ub q) (ub r * ub s) = rep (ub (uperm g p) * ub (uperm g q)) (ub (uperm g r) * ub (uperm g s))
    rw [rep, ← int_rf g]; congr 1; ext x; rw [← int_rf g]
    --> x : Space
    --> ⊢ ∫ (r_1 : Space), (ub p * ub q) ((rf g) x) * (ub r * ub s) ((rf g) r_1) / ‖(rf g) x - (rf g) r_1‖ = ∫ (z : Space), (ub (uperm g p) * ub (uperm g q)) x * (ub (uperm g r) * ub (uperm g s)) z / ‖x - z‖
    simp only [Pi.mul_apply, m hp, m hq, m hr, m hs, ← map_sub, LinearIsometryEquiv.norm_map]
  unfold eri; split_ifs with h
  --> h : urep r s ≤ urep p q  ⊢ rep (ub p * ub q) (ub r * ub s) = eri1 p q r s
  · exact (e1 hp hq hr hs h).symm
  --> h : ¬urep r s ≤ urep p q  ⊢ rep (ub p * ub q) (ub r * ub s) = eri1 r s p q
  · rw [e1 hr hs hp hq (by omega)]
    --> ⊢ rep (ub p * ub q) (ub r * ub s) = rep (ub r * ub s) (ub p * ub q)
    exact rep_comm ((ub_trial F hp).rapid.mul_slow (ub_trial F hq).rapid.slow) ((ub_trial F hr).rapid.mul_slow (ub_trial F hs).rapid.slow)
theorem UH_eq (hp : p < nU) (hq : q < nU) : form₁ vn (ub p) (ub q) = UH p q := by
  have e : vn = fun y : Space => -Σ a ≺ 6, NZ a / ‖y - NP a‖ := by ext; /-> x✝ : Space  ⊢ vn x✝ = -∑ a ∈ range 6, NZ a / ‖x✝ - NP a‖ -/ simp only [vn, nuclei_eq, sum_nucleiOf, NP]
  have w : Weight vn := by rw [e]; /-> ⊢ Weight fun y => -∑ a ∈ range 6, NZ a / ‖y - NP a‖ -/ fun_prop
  have l : Rapid (lg (ua p) (ux p) (uy p) (uz p)) := (lg_trial (F.1 p hp).1).rapid
  rw [green₁ [] w (ub_trial F hp) (ub_trial F hq) ((l.weight.neg.div_const 2).add (w.mul_slow (ub_trial F hp).rapid.slow)) (fun _ _ => gs_smooth.contDiffAt) fun x _ => by rw [ub, lap_gs]]
  --> ⊢ ∫ (x : Space), (-lg (ua p) (ux p) (uy p) (uz p) x / 2 + vn x * ub p x) * ub q x = UH p q
  have c (a) : ∫ x, 1 / ‖x - NP a‖ * gs (UP p q 4) (UP p q 1) (UP p q 2) (UP p q 3) x = 2 * π / UP p q 4 * boys0 (UP p q 4 * dsq (UP p q 1) (UP p q 2) (UP p q 3) (NX a 0) (NX a 1) (NX a 2)) := by
    simp only [gs_h]; rw [hermiteGauss_coulomb (UP_pos F hp hq), show (0 : Fin 3 → ℕ) = ![0, 0, 0] by decide, hermiteCoulomb_zero]
    --> ⊢ 2 * π / UP p q 4 * ((-2 * UP p q 4) ^ 0 * boys 0 (UP p q 4 * ((!₂[UP p q 1, UP p q 2, UP p q 3] - NP a).ofLp 0 ^ 2 + (!₂[UP p q 1, UP p q 2, UP p q 3] - NP a).ofLp 1 ^ 2 + (!₂[UP p q 1, UP p q 2, UP p q 3] - NP a).ofLp 2 ^ 2))) = …
    simp [boys0_eq, dsq, NP]
  have I (a) (_ : a ∈ range 6) : Integrable fun x => NZ a * UP p q 0 * (1 / ‖x - NP a‖ * gs (UP p q 4) (UP p q 1) (UP p q 2) (UP p q 3) x) :=
    (Weight.mul_rapid (by fun_prop) (gs_trial (UP_pos F hp hq)).rapid).integrable.const_mul _
  rw [UH, ← int_lg (F.1 p hp).1 (F.1 q hq).1]; simp only [← c, ← integral_const_mul]
  --> ⊢ … = (-∫ (r : Space), lg (ua p) (ux p) (uy p) (uz p) r * gs (ua q) (ux q) (uy q) (uz q) r) / 2 - ∑ x ∈ range 6, ∫ (a : Space), NZ x * UP p q 0 * (1 / ‖a - NP x‖ * gs (UP p q 4) (UP p q 1) (UP p q 2) (UP p q 3) a)
  rw [← integral_finsetSum _ I, ← integral_neg, ← integral_div, ← integral_sub (by exact (l.mul_slow (ub_trial F hq).rapid.slow).integrable.neg.div_const 2) (integrable_finsetSum _ I)]
  --> ⊢ … = ∫ (a : Space), -(lg (ua p) (ux p) (uy p) (uz p) a * gs (ua q) (ux q) (uy q) (uz q) a) / 2 - ∑ i ∈ range 6, NZ i * UP p q 0 * (1 / ‖a - NP i‖ * …)
  congr 1; ext x
  --> x : Space
  --> ⊢ … = -(lg (ua p) (ux p) (uy p) (uz p) x * gs (ua q) (ux q) (uy q) (uz q) x) / 2 - ∑ i ∈ range 6, NZ i * UP p q 0 * (1 / ‖x - NP i‖ * gs (UP p q 4) (UP p q 1) (UP p q 2) (UP p q 3) x)
  rw [add_mul, mul_assoc, ub_mul F hp hq, e]; simp only [neg_mul, ← sub_eq_add_neg]
  --> ⊢ … * ub q x - (∑ a ∈ range 6, NZ a / ‖x - NP a‖) * (UP p q 0 * …) = -(lg (ua p) (ux p) (uy p) (uz p) x * gs (ua q) (ux q) (uy q) (uz q) x) / 2 - ∑ i ∈ range 6, NZ i * UP p q 0 * (1 / ‖x - NP i‖ * gs (UP p q 4) (UP p q 1) (UP p q 2) (UP p q 3) x)
  refine congrArg₂ _ (by rw [ub]; ring) ?_; /-> ⊢ (∑ a ∈ range 6, NZ a / ‖x - NP a‖) * (UP p q 0 * gs (UP p q 4) (UP p q 1) (UP p q 2) (UP p q 3) x) = ∑ i ∈ range 6, NZ i * UP p q 0 * (1 / ‖x - NP i‖ * gs (UP p q 4) (UP p q 1) (UP p q 2) (UP p q 3) x) -/ sums
def ob : ℕ → Fn := combine nU ub OU
theorem ob_orb : Orbitals nO ob := orbitals_of_gramSchmidt (fun _ => ub_trial F) US uC OW (fun p hp q hq => int_gg (F.1 p hp).1 (F.1 q hq).1.le)
  (fun _ _ _ _ => by rw [OW]; rfl) (fun _ _ => by rw [OU]) F.2.2.1.2
end S
end
end

-- Module Hf
section
noncomputable section
namespace S
open Finset Numerics QM
theorem upper_bound (F : Up.Facts) : quantity ≤ Eup := by
  have o : Orbitals 12 ob := ⟨fun i hi => (ob_orb F).1 i (hi.trans_le F.2.2.1.1), fun i hi j hj => (ob_orb F).2 i (hi.trans_le F.2.2.1.1) j (hj.trans_le F.2.2.1.1)⟩
  obtain ⟨t, p, n⟩ := occupy_spec (N := 24) o o rfl
  --> t : Trial (occupy 24 12 ob ob);  p : Pauli 12 (occupy 24 12 ob ob)
  --> n : ∫ (x : Config 24), occupy 24 12 ob ob x ^ 2 = 1
  refine (regular_molecule 24 12 nuclei).groundEnergy_le ((smoothable_pauli 12).admits t p) (by rw [n]; norm_num) (le_of_eq ?_)
  --> ⊢ (molecule 24 12 nuclei).energy (occupy 24 12 ob ob) = Eup * ∫ (x : Config 24), occupy 24 12 ob ob x ^ 2
  rw [n, mul_one, ← form_self, ob, (elements_molecule 24 12 nuclei).density (fun _ => ub_trial F) (P := UD) (Q := UD) o o rfl (fun _ _ => rfl) (fun _ _ => rfl), Enn_eq, Eup]
  refine congrArg₂ _ (congrArg _ (sc fun p hp => sc fun q hq => congrArg _ (UH_eq F hp hq))) (congrArg (· / 2) ?_)
  --> ⊢ ∑ p ∈ range nU, ∑ q ∈ range nU, ∑ r ∈ range nU, ∑ s ∈ range nU, ((UD p q + UD p q) * (UD r s + UD r s) - UD p s * UD q r - UD p s * UD q r) * ∫ (y : Space) (z : Space), (ub p * ub q) y * (ub r * ub s) z / ‖y - z‖ = ∑ p ∈ range nU, ∑ q ∈ range nU, UD p q * ∑ r ∈ range nU, ∑ s ∈ range nU, UD r s * (4 * eri p q r s - 2 * eri p s r q)
  have s (p q) : UD p q = UD q p := sc' fun _ => mul_comm _ _
  refine sc fun p hp => ?_
  --> p : ℕ;  hp : p < nU
  --> ⊢ ∑ q ∈ range nU, ∑ r ∈ range nU, ∑ s ∈ range nU, ((UD p q + UD p q) * (UD r s + UD r s) - UD p s * UD q r - UD p s * UD q r) * ∫ (y : Space) (z : Space), (ub p * ub q) y * (ub r * ub s) z / ‖y - z‖ = ∑ q ∈ range nU, UD p q * ∑ r ∈ range nU, ∑ s ∈ range nU, UD r s * (4 * eri p q r s - 2 * eri p s r q)
  rw [sc fun q hq => sc fun r hr => sc fun s hs => by rw [← rep, eri_eq F hp hq hr hs]]
  --> ⊢ ∑ i ∈ range nU, ∑ i_1 ∈ range nU, ∑ i_2 ∈ range nU, ((UD p i + UD p i) * (UD i_1 i_2 + UD i_1 i_2) - UD p i_2 * UD i i_1 - UD p i_2 * UD i i_1) * eri p i i_1 i_2 = …
  simp only [sub_sub, sub_mul, mul_sub, sum_sub_distrib, mul_sum]
  --> ⊢ ∑ x ∈ range nU, ∑ x_1 ∈ range nU, ∑ x_2 ∈ range nU, (UD p x + UD p x) * (UD x_1 x_2 + UD x_1 x_2) * eri p x x_1 x_2 - ∑ x ∈ range nU, ∑ x_1 ∈ range nU, ∑ x_2 ∈ range nU, (UD p x_2 * UD x x_1 + UD p x_2 * UD x x_1) * eri p x x_1 x_2 = ∑ x ∈ range nU, ∑ x_1 ∈ range nU, ∑ i ∈ range nU, UD p x * (UD x_1 i * (4 * eri p x x_1 i)) - ∑ x ∈ range nU, ∑ x_1 ∈ range nU, ∑ i ∈ range nU, UD p x * (UD x_1 i * (2 * eri p i x_1 x))
  refine congrArg₂ _ (by sumperm) (pull3 (sc' fun q => pull2 (sc' fun r => sc' fun t => ?_)))
  --> q r t : ℕ
  --> ⊢ (UD p q * UD t r + UD p q * UD t r) * eri p t r q = UD p q * (UD r t * (2 * eri p t r q))
  rw [s t r]; /-> ⊢ (UD p q * UD r t + UD p q * UD r t) * eri p t r q = UD p q * (UD r t * (2 * eri p t r q)) -/ ring
end S
end
end

-- Module Main
def Main.Facts : Prop :=
  ((-(349.3263 : ℝ)) ≤ ((Numerics.«Eons» + Numerics.«Esdp»))) ∧
  ((Numerics.«Eup») < (-(345.4788 : ℝ))) ∧
  True
theorem Facts.Pot (h : _root_.Facts) : Pot.Facts :=
  ⟨h.1, h.2.1, h.2.2.1, h.2.2.2.1, h.2.2.2.2.1, trivial⟩
theorem Facts.Ker (h : _root_.Facts) : Ker.Facts :=
  ⟨h.2.2.2.2.2.1, h.2.2.2.2.2.2.1, h.2.2.2.2.2.2.2.1, trivial⟩
theorem Facts.Dict (h : _root_.Facts) : Dict.Facts :=
  ⟨h.2.2.2.2.2.2.2.2.1, trivial⟩
theorem Facts.Mode (h : _root_.Facts) : Mode.Facts :=
  ⟨h.2.2.2.2.2.2.2.2.2.1, h.2.2.2.2.2.2.2.2.2.2.1, h.2.2.2.2.2.2.2.2.2.2.2.1, h.2.2.2.2.2.2.2.2.2.2.2.2.1, trivial⟩
theorem Facts.Pair (h : _root_.Facts) : Pair.Facts := …  -- left out, as it's much like another proof
theorem Facts.Tail (h : _root_.Facts) : Tail.Facts := …  -- left out, as it's much like another proof
theorem Facts.Sdp (h : _root_.Facts) : Sdp.Facts := …  -- left out, as it's much like another proof
theorem Facts.Cell (h : _root_.Facts) : Cell.Facts := …  -- left out, as it's much like another proof
theorem Facts.Stage (h : _root_.Facts) : Stage.Facts :=
  ⟨h.2.2.2.2.2.2.2.2.2.2.2.2.2.2.2.2.2.2.2.2.2.2.2.2.2.2.2.2.2.2.2.1, h.2.2.2.2.2.2.2.2.2.2.2.2.2.2.2.2.2.2.2.2.2.2.2.2.2.2.2.2.2.2.2.2.1, trivial⟩
theorem Facts.Low (h : _root_.Facts) : Low.Facts :=
  ⟨h.2.2.2.2.2.2.2.2.2.2.2.2.2.2.2.2.2.2.2.2.2.2.2.2.2.2.2.2.2.2.2.2.2.1, h.2.2.2.2.2.2.2.2.2.2.2.2.2.2.2.2.2.2.2.2.2.2.2.2.2.2.2.2.2.2.2.2.2.2.1, h.2.2.2.2.2.2.2.2.2.2.2.2.2.2.2.2.2.2.2.2.2.2.2.2.2.2.2.2.2.2.2.2.2.2.2.1, trivial⟩
theorem Facts.Up (h : _root_.Facts) : Up.Facts := …  -- left out, as it's much like another proof
theorem Facts.Main (h : _root_.Facts) : Main.Facts :=
  ⟨h.2.2.2.2.2.2.2.2.2.2.2.2.2.2.2.2.2.2.2.2.2.2.2.2.2.2.2.2.2.2.2.2.2.2.2.2.2.2.2.1, h.2.2.2.2.2.2.2.2.2.2.2.2.2.2.2.2.2.2.2.2.2.2.2.2.2.2.2.2.2.2.2.2.2.2.2.2.2.2.2.2.1, trivial⟩
section
theorem main : Facts → Claim (-349.3263) ∧ ¬Claim (-345.4788) := fun h =>
  ⟨le_trans h.Main.1 (S.lower_bound h.Pot h.Dict h.Cell h.Stage h.Mode h.Pair h.Low h.Ker h.Tail h.Sdp),
    not_le.2 (lt_of_le_of_lt (S.upper_bound h.Up) h.Main.2.1)⟩
end
```
